# Müller energy of BeH₂²⁺: bounds proved in Lean

## Problem

I want rigorous lower and upper bounds on the Müller energy of the cluster BeH₂²⁺ with every distance scaled by about 0.85, in hartree. The functional is Hartree-Fock's, with the density matrix in its exchange term replaced by its operator square root. I mean the infimum over all one-electron density matrices that are the same for both spins, with occupations between 0 and 1 that add up to 4. The model is nonrelativistic, with no basis set. The nuclei are fixed points, and the energy includes their repulsion. The Lean file below gives their positions in bohr.

## Result

The exact value is between -14.9799280493 and -14.9799256199. The bounds differ by 1.6e-7 of the size of the lower one.

## The claim in Lean 4

```lean
import Mathlib

open MeasureTheory

abbrev Space := EuclideanSpace ℝ (Fin 3)

/-- `N` quantum particles: their masses, their potential energy, and a condition on their wave function. -/
structure Particles (N : ℕ) where
  mass : Fin N → ℝ
  potential : (Fin N → Space) → ℝ
  Allowed : ((Fin N → Space) → ℝ) → Prop

def Particles.IsState {N : ℕ} (S : Particles N) (ψ : (Fin N → Space) → ℝ) : Prop :=
  ContDiff ℝ (⊤ : ℕ∞) ψ ∧ HasCompactSupport ψ ∧ S.Allowed ψ ∧ ∫ x, ψ x ^ 2 = 1

noncomputable def kinetic {N : ℕ} (mass : Fin N → ℝ) (ψ : (Fin N → Space) → ℝ)
    (x : Fin N → Space) : ℝ :=
  ∑ i, ∑ k, fderiv ℝ ψ x (Pi.single i (EuclideanSpace.single k 1)) ^ 2 / (2 * mass i)

noncomputable def Particles.energy {N : ℕ} (S : Particles N) (ψ : (Fin N → Space) → ℝ) : ℝ :=
  ∫ x, (kinetic S.mass ψ x + S.potential x * ψ x ^ 2)

noncomputable def Particles.groundEnergy {N : ℕ} (S : Particles N) : ℝ :=
  sInf (S.energy '' {ψ | S.IsState ψ})

/-- The Pauli principle for electrons, of which the first `up` have spin up and the rest spin down. -/
def Pauli {N : ℕ} (up : ℕ) (ψ : (Fin N → Space) → ℝ) : Prop :=
  ∀ i j : Fin N, i ≠ j → (i.val < up ↔ j.val < up) → ∀ x, ψ (x ∘ Equiv.swap i j) = -ψ x

/-- The Coulomb energy of electrons at `x`, among nuclei given as (charge, position). -/
noncomputable def coulomb {N : ℕ} (nuclei : List (ℝ × Space)) (x : Fin N → Space) : ℝ :=
  ∑ i, ((∑ j ∈ Finset.Iio i, 1 / ‖x i - x j‖) - (nuclei.map fun n => n.1 / ‖x i - n.2‖).sum)

/-- The Coulomb repulsion of the nuclei, with each pair counted once. -/
noncomputable def nuclearRepulsion : List (ℝ × Space) → ℝ
  | [] => 0
  | n :: rest => (rest.map fun m => n.1 * m.1 / ‖n.2 - m.2‖).sum + nuclearRepulsion rest

/-- `N` electrons, `up` of them with spin up, among fixed nuclei. -/
noncomputable def molecule (N up : ℕ) (nuclei : List (ℝ × Space)) : Particles N where
  mass _ := 1
  potential x := coulomb nuclei x + nuclearRepulsion nuclei
  Allowed := Pauli up

/-- The same particles, with a further condition on their wave function. -/
def Particles.restrict {N : ℕ} (S : Particles N) (P : ((Fin N → Space) → ℝ) → Prop) : Particles N :=
  { S with Allowed := fun ψ => S.Allowed ψ ∧ P ψ }

/-- The same particles, with `V` added to their potential energy. -/
def Particles.perturb {N : ℕ} (S : Particles N) (V : (Fin N → Space) → ℝ) : Particles N :=
  { S with potential := fun x => S.potential x + V x }

/-- The energy levels, by the min-max principle. They are counted from 0, with multiplicity. -/
noncomputable def Particles.level {N : ℕ} (S : Particles N) (k : ℕ) : ℝ :=
  sInf {E | ∃ ψ : Fin (k + 1) → (Fin N → Space) → ℝ, ∀ c : Fin (k + 1) → ℝ, ∑ a, c a ^ 2 = 1 →
    S.IsState (∑ a, c a • ψ a) ∧ S.energy (∑ a, c a • ψ a) ≤ E}

noncomputable def mean {N : ℕ} (f ψ : (Fin N → Space) → ℝ) : ℝ :=
  ∫ x, f x * ψ x ^ 2

/-- The value of `A` in the ground state, or its least value if there are several: the lower limit of
`A ψ` as the energy of `ψ` tends to the lowest. -/
noncomputable def Particles.groundValue {N : ℕ} (S : Particles N) (A : ((Fin N → Space) → ℝ) → ℝ) : ℝ :=
  sSup {a | ∃ ε > 0, ∀ ψ, S.IsState ψ → S.energy ψ ≤ S.groundEnergy + ε → a ≤ A ψ}

noncomputable def gradientEnergy (φ : Space → ℝ) : ℝ :=
  ∫ r, ∑ k, fderiv ℝ φ r (EuclideanSpace.single k 1) ^ 2 / 2

noncomputable def selfRepulsion (ρ : Space → ℝ) : ℝ :=
  (∫ r, ∫ r', ρ r * ρ r' / ‖r - r'‖) / 2

/-- The classical Coulomb energy of the nuclei and of electrons with the density `ρ`. -/
noncomputable def electrostatic (nuclei : List (ℝ × Space)) (ρ : Space → ℝ) : ℝ :=
  nuclearRepulsion nuclei + selfRepulsion ρ - ∫ r, (nuclei.map fun n => n.1 / ‖r - n.2‖).sum * ρ r

def AreOrbitals {n : ℕ} (φ : Fin n → Space → ℝ) : Prop :=
  (∀ i, ContDiff ℝ (⊤ : ℕ∞) (φ i) ∧ HasCompactSupport (φ i)) ∧
    ∀ i j, ∫ r, φ i r * φ j r = if i = j then 1 else 0

/-- `N` electrons, with `w i` of each spin in the orbital `φ i`. -/
def IsDensityMatrix {n : ℕ} (N : ℕ) (w : Fin n → ℝ) (φ : Fin n → Space → ℝ) : Prop :=
  AreOrbitals φ ∧ (∀ i, 0 ≤ w i ∧ w i ≤ 1) ∧ 2 * ∑ i, w i = N

noncomputable def hartree {n : ℕ} (nuclei : List (ℝ × Space)) (w : Fin n → ℝ)
    (φ : Fin n → Space → ℝ) : ℝ :=
  2 * (∑ i, w i * gradientEnergy (φ i)) + electrostatic nuclei fun r => 2 * ∑ i, w i * φ i r ^ 2

noncomputable def muller {n : ℕ} (nuclei : List (ℝ × Space)) (w : Fin n → ℝ)
    (φ : Fin n → Space → ℝ) : ℝ :=
  hartree nuclei w φ - 2 * ∑ i, ∑ j, √(w i * w j) * selfRepulsion (φ i * φ j)

noncomputable def nuclei : List (ℝ × Space) :=
  [(4, !₂[0, 0, 0.836]), (1, !₂[0.662, 0, -1.671]), (1, !₂[-0.662, 0, -1.671])]

noncomputable def quantity : ℝ :=
  sInf {E | ∃ (n : ℕ) (w : Fin n → ℝ) (φ : Fin n → Space → ℝ),
    IsDensityMatrix 4 w φ ∧ E = muller nuclei w φ}

def Claim (bound : ℝ) : Prop :=
  bound ≤ quantity
```

## Numerical facts

These assertions were checked in ball arithmetic. The proof assumes them, as the proposition `Facts` about exact real numbers, with their definitions in the namespace `Numerics`. A body of `...` stands for an array in the certificate.

```python
# The t-th derivative of exp(-p x²), divided by exp(-p x²).
def qm_gauss_derivative(t: Nat, p: Real, x: Real) -> Real:
    return 1 if t == 0 else -2 * p * (x if t == 1 else
        x * qm_gauss_derivative(t - 1, p, x) + (t - 1) * qm_gauss_derivative(t - 2, p, x))

# Its coefficient of (-2 p)^n, which is 0 unless n ≤ t ≤ 2 n.
def qm_gauss_coefficient(t: Nat, n: Nat, x: Real) -> Real:
    return 0 if t < n or 2 * n < t else 1 if n == 0 else (
        x * qm_gauss_coefficient(t - 1, n - 1, x) + (t - 1) * qm_gauss_coefficient(t - 2, n - 1, x))

# boys(n, x), given e = exp(-x) and top = boys(n + k, x).
def qm_boys_down(n: Nat, k: Nat, x: Real, e: Real, top: Real) -> Real:
    return top if k == 0 else (2 * x * qm_boys_down(n + 1, k - 1, x, e, top) + e) / (2 * real(n) + 1)

# hermiteCoulomb 0, one value at a time. Tables that share boys among values are much faster.
def qm_hermite_coulomb(p: Real, t: Nat, u: Nat, v: Nat, x: Real, y: Real, z: Real) -> Real:
    s = p * (x ** 2 + y ** 2 + z ** 2)
    e = exp(-s)
    top = boys(t + u + v, s)
    @table(t + u + v + 1)
    def F(n: Nat) -> Real:
        return (-2 * p) ** n * qm_boys_down(n, t + u + v - n, s, e, top)
    return sum(qm_gauss_coefficient(t, i, x) * sum(qm_gauss_coefficient(u, j, y) * sum(
        qm_gauss_coefficient(v, k, z) * F(i + j + k) for k in range(v + 1))
        for j in range(u + 1)) for i in range(t + 1))


PI = pi
PI2 = PI * PI
def pos(x: Real) -> Real:
    return max(x, 0.000000000000000000000000000001)
def nga(t: Real, q: Real) -> Real:
    return exp(-q) / (t * sqrt(t))
def nn2(x: Real, z: Real) -> Real:
    return x * x + z * z
def ngs3(s: Real, x: Real, z: Real) -> Real:
    return nga(PI * s, (x * x + z * z) / s)
def ndt(a: Real, b: Real, c: Real) -> Real:
    return a * b + c * (a + b)
def nqf(a: Real, b: Real, c: Real, x: Real, z: Real, X: Real, Z: Real) -> Real:
    return b * nn2(x, z) + a * nn2(X, Z) + c * nn2(x - X, z - Z)
def ngs6(a: Real, b: Real, c: Real, x: Real, z: Real, X: Real, Z: Real) -> Real:
    d = ndt(a, b, c)
    return nga(PI2 * d, nqf(a, b, c, x, z, X, Z) / d)
def ncf(s: Real, n: Real) -> Real:
    return 2 / sqrt(PI * s) * boys(0, n / s) if n < 0.000000000001234567 * s else erf(sqrt(n / s)) / sqrt(n)
def nov3(gw: Real, gs: Real, gx: Real, gz: Real, hw: Real, hs: Real, hx: Real, hz: Real) -> Real:
    return gw * hw * ngs3(gs + hs, gx - hx, gz - hz)
def nco3(gw: Real, gs: Real, gx: Real, gz: Real, hw: Real, hs: Real, hx: Real, hz: Real) -> Real:
    return gw * hw * ncf(gs + hs, nn2(gx - hx, gz - hz))
def nds3(gw: Real, gs: Real, gx: Real, gz: Real, hw: Real, hs: Real, hx: Real, hz: Real) -> Real:
    return nov3(gw, gs, gx, gz, hw, hs, hx, hz) * (6 - 4 * nn2(gx - hx, gz - hz) / (gs + hs)) / (4 * PI * (gs + hs))
def nov6(gw: Real, ga: Real, gb: Real, gc: Real, gx: Real, gz: Real, gX: Real, gZ: Real, hw: Real, ha: Real, hb: Real, hc: Real, hx: Real, hz: Real, hX: Real, hZ: Real) -> Real:
    return gw * hw * ngs6(ga + ha, gb + hb, gc + hc, gx - hx, gz - hz, gX - hX, gZ - hZ)
def nsov(gw: Real, ga: Real, gb: Real, gc: Real, gx: Real, gz: Real, gX: Real, gZ: Real, hw: Real, ha: Real, hb: Real, hc: Real, hx: Real, hz: Real, hX: Real, hZ: Real) -> Real:
    return (nov6(gw, ga, gb, gc, gx, gz, gX, gZ, hw, ha, hb, hc, hx, hz, hX, hZ) + nov6(gw, ga, gb, gc, gx, gz, gX, gZ, hw, hb, ha, hc, hX, hZ, hx, hz) + nov6(gw, ga, gb, gc, gx, gz, gX, gZ, hw, ha, hb, hc, -hx, hz, -hX, hZ) + nov6(gw, ga, gb, gc, gx, gz, gX, gZ, hw, hb, ha, hc, -hX, hZ, -hx, hz)) / 4
def nmul3(gw: Real, gs: Real, gx: Real, gz: Real, hw: Real, hs: Real, hx: Real, hz: Real, f: Nat) -> Real:
    return nov3(gw, gs, gx, gz, hw, hs, hx, hz) if f == 0 else gs * hs / (gs + hs) if f == 1 else (gx * hs + hx * gs) / (gs + hs) if f == 2 else (gz * hs + hz * gs) / (gs + hs)
def ntn(gw: Real, gs: Real, gx: Real, gz: Real, hw: Real, hs: Real, hx: Real, hz: Real, f: Nat) -> Real:
    return gw * hw if f == 0 else gs if f == 1 else hs if f == 2 else 0 if f == 3 else gx if f == 4 else gz if f == 5 else hx if f == 6 else hz
def nmulx(gw: Real, ga: Real, gb: Real, gc: Real, gx: Real, gz: Real, gX: Real, gZ: Real, hw: Real, hs: Real, hx: Real, hz: Real, f: Nat) -> Real:
    s = ga + gc + hs
    return gw * hw * ngs3(s, gx - hx, gz - hz) if f == 0 else ga * hs / s if f == 1 else gb + ga * gc / s if f == 2 else gc * hs / s if f == 3 else hx + hs * (gx - hx) / s if f == 4 else hz + hs * (gz - hz) / s if f == 5 else gX - gc * (gx - hx) / s if f == 6 else gZ - gc * (gz - hz) / s
def nmulr(gw: Real, ga: Real, gb: Real, gc: Real, gx: Real, gz: Real, gX: Real, gZ: Real, hw: Real, hs: Real, hx: Real, hz: Real, f: Nat) -> Real:
    s = ga + gb + hs
    x = gx - gX - hx
    z = gz - gZ - hz
    return gw * hw * ngs3(s, x, z) if f == 0 else ga * hs / s if f == 1 else gb * hs / s if f == 2 else gc + ga * gb / s if f == 3 else gx - ga * x / s if f == 4 else gz - ga * z / s if f == 5 else gX + gb * x / s if f == 6 else gZ + gb * z / s
def ncen(ha: Real, hc: Real, a: Real, b: Real, c: Real, x: Real, X: Real) -> Real:
    return ha * (b * x + c * (x - X)) + hc * (b * x + a * X)
def nmul(gw: Real, ga: Real, gb: Real, gc: Real, gx: Real, gz: Real, gX: Real, gZ: Real, hw: Real, ha: Real, hb: Real, hc: Real, hx: Real, hz: Real, hX: Real, hZ: Real, f: Nat) -> Real:
    a = ga + ha
    b = gb + hb
    c = gc + hc
    D = ndt(a, b, c)
    return nov6(gw, ga, gb, gc, gx, gz, gX, gZ, hw, ha, hb, hc, hx, hz, hX, hZ) if f == 0 else (ga * ndt(ha, hb, hc) + ha * ndt(ga, gb, gc)) / D if f == 1 else (gb * ndt(ha, hb, hc) + hb * ndt(ga, gb, gc)) / D if f == 2 else (gc * ndt(ha, hb, hc) + hc * ndt(ga, gb, gc)) / D if f == 3 else hx + ncen(ha, hc, a, b, c, gx - hx, gX - hX) / D if f == 4 else hz + ncen(ha, hc, a, b, c, gz - hz, gZ - hZ) / D if f == 5 else hX + ncen(hb, hc, b, a, c, gX - hX, gx - hx) / D if f == 6 else hZ + ncen(hb, hc, b, a, c, gZ - hZ, gz - hz) / D
def nkr(a: Real, b: Real, c: Real, x: Real, z: Real, X: Real, Z: Real) -> Real:
    return ((3 * (a + b + 2 * c) + 2 * (nn2(x, z) + nn2(X, Z))) - 2 * (a + b + 2 * c) * nqf(a, b, c, x, z, X, Z) / ndt(a, b, c)) / ndt(a, b, c)
# Scaling the weight, and adding to the variances, field by field.
def fsc(k: Real, v: Real, f: Nat) -> Real:
    return k * v if f == 0 else v
def fht(t: Real, v: Real, f: Nat) -> Real:
    return v + abs(t) if f == 1 or f == 2 else v
def fmi(v: Real, f: Nat) -> Real:
    return -v if f == 2 else v

# Sums of Gaussians in three dimensions: 0 Hartree potential with its tail lumped, 1 in full, 2 core orbital,
# 3 bond orbital, 4-7 fits, 8 core orbital of the upper bound, 9 wells, 10-16 compressed densities.
def V3(p: Nat, f: Nat) -> Real: ...
def vs(v: Nat) -> Nat: ...
def vn(v: Nat) -> Nat: ...
def vm(v: Nat, p: Nat) -> Nat: ...
def V3n() -> Nat: ...
@table(V3n(), 4)
def gl(p: Nat, f: Nat) -> Real:
    return V3(p, 0) if f == 0 else pos(V3(p, 1)) if f == 1 else V3(p, 2) if f == 2 else V3(p, 3)
assert all(vm(v, p) < vn(v) and vm(v, vm(v, p)) == p and V3(vs(v) + vm(v, p), 0) == V3(vs(v) + p, 0) and V3(vs(v) + vm(v, p), 1) == V3(vs(v) + p, 1) and V3(vs(v) + vm(v, p), 2) == -V3(vs(v) + p, 2) and V3(vs(v) + vm(v, p), 3) == V3(vs(v) + p, 3) for v in range(9) for p in range(vn(v)))
# Trial kernels: 0 the minimiser, 1 its valence part, 2 the supersolution for the gap, 3 for the upper bound.
def EC(k: Nat, i: Nat, f: Nat) -> Real: ...
def ne(k: Nat) -> Nat: ...
def ecg(k: Nat, i: Nat, f: Nat) -> Real:
    return EC(k, i, 0) if f == 0 else pos(EC(k, i, 1)) if f == 1 else pos(EC(k, i, 2)) if f == 2 else abs(EC(k, i, 3)) if f == 3 else EC(k, i, 4) if f == 4 else EC(k, i, 5) if f == 5 else EC(k, i, 6) if f == 6 else EC(k, i, 7)
def nim(hw: Real, ha: Real, hb: Real, hc: Real, hx: Real, hz: Real, hX: Real, hZ: Real, s: Nat, f: Nat) -> Real:
    return (hw if f == 0 else ha if f == 1 else hb if f == 2 else hc if f == 3 else hx if f == 4 else hz if f == 5 else hX if f == 6 else hZ) if s == 0 else (hw if f == 0 else hb if f == 1 else ha if f == 2 else hc if f == 3 else hX if f == 4 else hZ if f == 5 else hx if f == 6 else hz) if s == 1 else (hw if f == 0 else ha if f == 1 else hb if f == 2 else hc if f == 3 else -hx if f == 4 else hz if f == 5 else -hX if f == 6 else hZ) if s == 2 else (hw if f == 0 else hb if f == 1 else ha if f == 2 else hc if f == 3 else -hX if f == 4 else hZ if f == 5 else -hx if f == 6 else hz)
@table(4, ne(0), 4, 8)
def eg(k: Nat, i: Nat, s: Nat, f: Nat) -> Real:
    return nim(ecg(k, i, 0), ecg(k, i, 1), ecg(k, i, 2), ecg(k, i, 3), ecg(k, i, 4), ecg(k, i, 5), ecg(k, i, 6), ecg(k, i, 7), s, f)
def cq(j: Nat) -> Real:
    return real(4) if j == 0 else 1
def cx(j: Nat) -> Real:
    return 0 if j == 0 else 0.662 if j == 1 else -0.662 if j == 2 else 0
def cz(j: Nat) -> Real:
    return 0.836 if j == 0 else -1.671 if j < 3 else 0
def npot(v: Nat, hw: Real, hs: Real, hx: Real, hz: Real) -> Real:
    return sum(nov3(gl(vs(v) + m, 0), gl(vs(v) + m, 1), gl(vs(v) + m, 2), gl(vs(v) + m, 3), hw, hs, hx, hz) for m in range(vn(v))) - sum(cq(j) * (hw * ncf(hs, nn2(hx - cx(j), hz - cz(j)))) for j in range(3))
def nel(v: Nat, c: Real, gw: Real, ga: Real, gb: Real, gc: Real, gx: Real, gz: Real, gX: Real, gZ: Real, hw: Real, ha: Real, hb: Real, hc: Real, hx: Real, hz: Real, hX: Real, hZ: Real) -> Real:
    @table(8)
    def M(f: Nat) -> Real:
        return nmul(gw, ga, gb, gc, gx, gz, gX, gZ, hw, ha, hb, hc, hx, hz, hX, hZ, f)
    return M(0) * nkr(ga + ha, gb + hb, gc + hc, gx - hx, gz - hz, gX - hX, gZ - hZ) + (npot(v, M(0), M(1) + M(3), M(4), M(5)) + npot(v, M(0), M(2) + M(3), M(6), M(7)) - M(0) * ncf(M(1) + M(2), nn2(M(4) - M(6), M(5) - M(7)))) + c * M(0)
def sel(v: Nat, c: Real, k: Nat, l: Nat, i: Nat, j: Nat) -> Real:
    return sum(nel(v, c, eg(k, i, 0, 0), eg(k, i, 0, 1), eg(k, i, 0, 2), eg(k, i, 0, 3), eg(k, i, 0, 4), eg(k, i, 0, 5), eg(k, i, 0, 6), eg(k, i, 0, 7), eg(l, j, s, 0), eg(l, j, s, 1), eg(l, j, s, 2), eg(l, j, s, 3), eg(l, j, s, 4), eg(l, j, s, 5), eg(l, j, s, 6), eg(l, j, s, 7)) for s in range(4)) / 4
def Kd(v: Nat, c: Real, k: Nat) -> Real:
    return sum(sel(v, c, k, k, i, i) + 2 * sum(sel(v, c, k, k, i, j) for j in range(i)) for i in range(ne(k)))
def Ko(v: Nat, c: Real, k: Nat, l: Nat) -> Real:
    return sum(sel(v, c, k, l, i, j) for i in range(ne(k)) for j in range(ne(l)))
def Og(k: Nat, gw: Real, ga: Real, gb: Real, gc: Real, gx: Real, gz: Real, gX: Real, gZ: Real) -> Real:
    return sum(nsov(gw, ga, gb, gc, gx, gz, gX, gZ, eg(k, j, 0, 0), eg(k, j, 0, 1), eg(k, j, 0, 2), eg(k, j, 0, 3), eg(k, j, 0, 4), eg(k, j, 0, 5), eg(k, j, 0, 6), eg(k, j, 0, 7)) for j in range(ne(k)))
def Od(k: Nat) -> Real:
    return sum(Og(k, eg(k, i, 0, 0), eg(k, i, 0, 1), eg(k, i, 0, 2), eg(k, i, 0, 3), eg(k, i, 0, 4), eg(k, i, 0, 5), eg(k, i, 0, 6), eg(k, i, 0, 7)) for i in range(ne(k)))
def Ot(k: Nat, a: Nat, b: Nat) -> Real:
    return sum(Og(k, ntn(gl(vs(a) + p, 0), gl(vs(a) + p, 1), gl(vs(a) + p, 2), gl(vs(a) + p, 3), gl(vs(b) + q, 0), gl(vs(b) + q, 1), gl(vs(b) + q, 2), gl(vs(b) + q, 3), 0), ntn(gl(vs(a) + p, 0), gl(vs(a) + p, 1), gl(vs(a) + p, 2), gl(vs(a) + p, 3), gl(vs(b) + q, 0), gl(vs(b) + q, 1), gl(vs(b) + q, 2), gl(vs(b) + q, 3), 1), ntn(gl(vs(a) + p, 0), gl(vs(a) + p, 1), gl(vs(a) + p, 2), gl(vs(a) + p, 3), gl(vs(b) + q, 0), gl(vs(b) + q, 1), gl(vs(b) + q, 2), gl(vs(b) + q, 3), 2), ntn(gl(vs(a) + p, 0), gl(vs(a) + p, 1), gl(vs(a) + p, 2), gl(vs(a) + p, 3), gl(vs(b) + q, 0), gl(vs(b) + q, 1), gl(vs(b) + q, 2), gl(vs(b) + q, 3), 3), ntn(gl(vs(a) + p, 0), gl(vs(a) + p, 1), gl(vs(a) + p, 2), gl(vs(a) + p, 3), gl(vs(b) + q, 0), gl(vs(b) + q, 1), gl(vs(b) + q, 2), gl(vs(b) + q, 3), 4), ntn(gl(vs(a) + p, 0), gl(vs(a) + p, 1), gl(vs(a) + p, 2), gl(vs(a) + p, 3), gl(vs(b) + q, 0), gl(vs(b) + q, 1), gl(vs(b) + q, 2), gl(vs(b) + q, 3), 5), ntn(gl(vs(a) + p, 0), gl(vs(a) + p, 1), gl(vs(a) + p, 2), gl(vs(a) + p, 3), gl(vs(b) + q, 0), gl(vs(b) + q, 1), gl(vs(b) + q, 2), gl(vs(b) + q, 3), 6), ntn(gl(vs(a) + p, 0), gl(vs(a) + p, 1), gl(vs(a) + p, 2), gl(vs(a) + p, 3), gl(vs(b) + q, 0), gl(vs(b) + q, 1), gl(vs(b) + q, 2), gl(vs(b) + q, 3), 7)) for p in range(vn(a)) for q in range(vn(b)))
def Ov(a: Nat, b: Nat) -> Real:
    return sum(nov3(gl(vs(a) + p, 0), gl(vs(a) + p, 1), gl(vs(a) + p, 2), gl(vs(a) + p, 3), gl(vs(b) + q, 0), gl(vs(b) + q, 1), gl(vs(b) + q, 2), gl(vs(b) + q, 3)) for p in range(vn(a)) for q in range(vn(b)))
def Dv(a: Nat) -> Real:
    return sum(nds3(gl(vs(a) + p, 0), gl(vs(a) + p, 1), gl(vs(a) + p, 2), gl(vs(a) + p, 3), gl(vs(a) + q, 0), gl(vs(a) + q, 1), gl(vs(a) + q, 2), gl(vs(a) + q, 3)) for p in range(vn(a)) for q in range(vn(a)))
def nzk(gw: Real, gs: Real, gx: Real, gz: Real, hw: Real, hs: Real, hx: Real, hz: Real, t: Real, f: Nat) -> Real:
    return nmulr(ntn(gw, gs, gx, gz, hw, hs, hx, hz, 0), ntn(gw, gs, gx, gz, hw, hs, hx, hz, 1), ntn(gw, gs, gx, gz, hw, hs, hx, hz, 2), ntn(gw, gs, gx, gz, hw, hs, hx, hz, 3), ntn(gw, gs, gx, gz, hw, hs, hx, hz, 4), ntn(gw, gs, gx, gz, hw, hs, hx, hz, 5), ntn(gw, gs, gx, gz, hw, hs, hx, hz, 6), ntn(gw, gs, gx, gz, hw, hs, hx, hz, 7), 1, pos(t), 0, 0, f)
def zt(i: Nat) -> Real: ...

# Gaussian overlaps in fixed point. A result of at least 2^63 means "no claim".
def ET(i: Nat) -> Nat: ...
def LT(i: Nat) -> Nat: ...
def PT(i: Nat) -> Nat: ...
def LP(i: Nat) -> Nat: ...
assert all(abs(ET(i) - 72057594037927936 * exp(-(i / 1024))) <= 1 for i in range(40000))
assert 72057594037927936 * exp(-39) <= 1
assert all(abs(LT(i) - 6597069766656 * log(real(i + 16384) * 562949953421312)) <= 0.55 for i in range(16384))
assert all(abs(LP(i) - 6597069766656 * log(PT(i))) <= 0.55 for i in range(8192))
def kpoly(f: Nat) -> Nat:
    h = f * f // 8796093022208
    return f + h * f // 13194139533312 - h
def kmul(e: Nat, g: Nat) -> Nat:
    return e - (e // 16777216 * g + e % 16777216 * g // 16777216) // 262144
def kexp(y: Nat) -> Nat:
    return kmul(ET(y // 4294967296), kpoly(y % 4294967296)) if y // 4294967296 < 40000 else 0
def kdiv(y: Nat, d: Nat) -> Nat:
    r = y % d * 65536
    return (y // d * 65536 + r // d) * 65536 + r % d * 65536 // d
def klog(d: Nat) -> Nat:
    i = d // 562949953421312
    x = d % 562949953421312 // i
    return LT(i - 16384) + 3 * (x - (x // 8) * (x // 8) // 17592186044416) // 256
def kidx(d: Nat) -> Nat:
    return (d // 9007199254740992 if d >= 9007199254740992 else 2048 + d // 4398046511104) if d >= 4398046511104 else (4096 + d // 2147483648 if d >= 2147483648 else 6144 + d // 1048576)
def kq(y: Nat, d: Nat, p: Nat, m: Nat, hi: Nat, lo: Nat) -> Nat:
    h = hi + lo // 4194304
    return kexp(y + kdiv(h * p + lo % 4194304 * p // 4194304, m)) if h < d else 0
def kpair(a: Nat, b: Nat, c: Nat, l: Nat, r: Nat, n1: Nat, n2: Nat, n3: Nat, m1: Nat, m2: Nat, m3: Nat) -> Nat:
    d = a * b + c * (a + b)
    k = kidx(d)
    p = PT(k)
    e = d * p
    u = l + klog(e)
    v = LP(k) + r
    return (kq(u - v, d, p, e // 65536, b * (n1 // 4194304) + a * (n2 // 4194304) + c * (n3 // 4194304), b * (n1 % 4194304) + a * (n2 % 4194304) + c * (n3 % 4194304))
        + kq(u - v, d, p, e // 65536, b * (m1 // 4194304) + a * (m2 // 4194304) + c * (m3 // 4194304), b * (m1 % 4194304) + a * (m2 % 4194304) + c * (m3 % 4194304))
        ) if k < 8192 and 9223372036854775808 <= e and e <= 18446744073709551615 and v <= u else 9223372036854775808
def sd(x: Nat, y: Nat) -> Nat:
    d = max(x, y) - min(x, y)
    return d * d
def kside(a: Nat, b: Nat, c: Nat, l: Nat, r: Nat, x: Nat, z: Nat, X: Nat, Z: Nat, u: Nat, v: Nat, U: Nat, V: Nat) -> Nat:
    z1 = sd(z, v)
    z2 = sd(Z, V)
    z3 = sd(z + V, v + Z)
    return kpair(a, b, c, l, r, sd(x, u) + z1, sd(X, U) + z2, sd(x + U, u + X) + z3, sd(x + u, 134217728) + z1, sd(X + U, 134217728) + z2, sd(x + u, X + U) + z3)


# Norms of the residuals. Their terms are grouped in clusters, and each cluster is fitted by Gaussians with integer parameters.
def pms() -> Real: ...
def pL() -> Real: ...
def pth() -> Real: ...
def pal() -> Real: ...
def pka() -> Real: ...
def pbe() -> Real: ...
def pks() -> Real: ...
def Ks(k: Nat) -> Real:
    return 1 - pal() if k == 2 else 1
def Kc(k: Nat) -> Real:
    return pms() - pal() * pka() - pbe() if k == 2 else pms()
def Kk(k: Nat) -> Real:
    return pks() if k == 2 else pka()
def C1(k: Nat) -> Real:
    return pth() * pL() if k == 2 else pL()
def C2(k: Nat) -> Real:
    return -pL() / 2 if k == 0 else -0.014 if k == 1 else 2 * pbe()
def A2(k: Nat) -> Nat:
    return 2 if k == 0 else 3
def B2(k: Nat) -> Nat:
    return 2 if k == 0 else 3 if k == 1 else 7
def xid(k: Nat, i: Nat, s: Nat, j: Nat) -> Nat: ...
def xL(k: Nat, i: Nat, s: Nat, j: Nat) -> Real: ...
def tau(k: Nat, i: Nat) -> Real: ...
def cv(k: Nat, i: Nat, s: Nat, j: Nat, m: Nat, f: Nat) -> Real:
    return xL(k, i, s, j) * V3(vs(xid(k, i, s, j)) + m, 0) if f == 0 else pos(xL(k, i, s, j) * V3(vs(xid(k, i, s, j)) + m, 1)) if f == 1 else cx(j) if f == 2 else cz(j)
def cn(k: Nat, i: Nat, s: Nat, j: Nat) -> Nat:
    return vn(xid(k, i, s, j))
def pv(k: Nat, i: Nat, s: Nat, m: Nat, f: Nat) -> Real:
    a = m - vn(0)
    b = a - cn(k, i, s, 0)
    return gl(vs(0) + m, f) if m < vn(0) else fsc(-cq(0), cv(k, i, s, 0, a, f), f) if a < cn(k, i, s, 0) else fsc(-cq(1), cv(k, i, s, 1, b, f), f) if b < cn(k, i, s, 1) else fsc(-cq(2), cv(k, i, s, 2, b - cn(k, i, s, 1), f), f)
def item(k: Nat, y: Nat, i: Nat, m: Nat, f: Nat) -> Real:
    return (nmulx(eg(k, i, y, 0), eg(k, i, y, 1), eg(k, i, y, 2), eg(k, i, y, 3), eg(k, i, y, 4), eg(k, i, y, 5), eg(k, i, y, 6), eg(k, i, y, 7), pv(k, i, y, m, 0), pv(k, i, y, m, 1), pv(k, i, y, m, 2), pv(k, i, y, m, 3), f) if y < 2 else
        (fsc(Kc(k) + Ks(k) * (2 / pos(tau(k, i))), eg(k, i, 0, f), f) if m < 1 else fsc(-(Ks(k) * (2 / pos(tau(k, i)))), fht(pos(tau(k, i)), eg(k, i, 0, f), f), f) if m - 1 < 1 else fsc(-1, nmulr(eg(k, i, 0, 0), eg(k, i, 0, 1), eg(k, i, 0, 2), eg(k, i, 0, 3), eg(k, i, 0, 4), eg(k, i, 0, 5), eg(k, i, 0, 6), eg(k, i, 0, 7), cv(k, i, 0, 3, m - 1 - 1, 0), cv(k, i, 0, 3, m - 1 - 1, 1), cv(k, i, 0, 3, m - 1 - 1, 2), cv(k, i, 0, 3, m - 1 - 1, 3), f), f)) if y == 2 else
        fsc(C1(k), ntn(gl(vs(2) + i, 0), gl(vs(2) + i, 1), gl(vs(2) + i, 2), gl(vs(2) + i, 3), gl(vs(4 + k) + m, 0), gl(vs(4 + k) + m, 1), gl(vs(4 + k) + m, 2), gl(vs(4 + k) + m, 3), f), f) if y == 3 else
        fsc(C2(k), ntn(gl(vs(A2(k)) + i, 0), gl(vs(A2(k)) + i, 1), gl(vs(A2(k)) + i, 2), gl(vs(A2(k)) + i, 3), gl(vs(B2(k)) + m, 0), gl(vs(B2(k)) + m, 1), gl(vs(B2(k)) + m, 2), gl(vs(B2(k)) + m, 3), f), f) if y == 4 else
        fsc(-1, nzk(gl(vs(9) + i, 0), gl(vs(9) + i, 1), gl(vs(9) + i, 2), gl(vs(9) + i, 3), gl(vs(9) + i, 0), gl(vs(9) + i, 1), gl(vs(9) + i, 2), gl(vs(9) + i, 3), zt(i), f), f))
def ni(k: Nat, y: Nat, i: Nat) -> Nat:
    return vn(0) + (cn(k, i, y, 0) + (cn(k, i, y, 1) + cn(k, i, y, 2))) if y < 2 else 1 + (1 + cn(k, i, 0, 3)) if y == 2 else vn(4 + k) if y == 3 else vn(B2(k)) if y == 4 else 1
def nc(k: Nat, y: Nat) -> Nat:
    return ne(k) if y < 3 else vn(2) if y == 3 else vn(A2(k)) if y == 4 else vn(9) if k == 2 else 0
def nce(gw: Real, gs: Real, gx: Real, gz: Real, k: Nat, i: Nat, s: Nat, j: Nat) -> Real:
    L = gs + nn2(gx - cx(j), gz - cz(j))
    w = abs(gw) * nga(gs / L, -1)
    @table(cn(k, i, s, j), 4)
    def v(m: Nat, f: Nat) -> Real:
        return cv(k, i, s, j, m, f)
    @table(cn(k, i, s, j), 4)
    def b(m: Nat, f: Nat) -> Real:
        return nmul3(w, L, cx(j), cz(j), v(m, 0), v(m, 1), v(m, 2), v(m, 3), f)
    return w - 2 * sum(b(m, 0) * (2 * sqrt(b(m, 1)) / sqrt(PI)) for m in range(cn(k, i, s, j))) + sum(nmul3(b(m, 0), b(m, 1), b(m, 2), b(m, 3), v(n, 0), v(n, 1), v(n, 2), v(n, 3), 0) * (3 / 2 * nmul3(b(m, 0), b(m, 1), b(m, 2), b(m, 3), v(n, 0), v(n, 1), v(n, 2), v(n, 3), 1)) for m in range(cn(k, i, s, j)) for n in range(cn(k, i, s, j)))
def gg(k: Nat, i: Nat, s: Nat, f: Nat) -> Real:
    return nmul(eg(k, i, s, 0), eg(k, i, s, 1), eg(k, i, s, 2), eg(k, i, s, 3), eg(k, i, s, 4), eg(k, i, s, 5), eg(k, i, s, 6), eg(k, i, s, 7), eg(k, i, s, 0), eg(k, i, s, 1), eg(k, i, s, 2), eg(k, i, s, 3), eg(k, i, s, 4), eg(k, i, s, 5), eg(k, i, s, 6), eg(k, i, s, 7), f)
def ce1(k: Nat, i: Nat, s: Nat) -> Real:
    return sum(cq(j) * sqrt(nce(gg(k, i, s, 0), gg(k, i, s, 1) + gg(k, i, s, 3), gg(k, i, s, 4), gg(k, i, s, 5), k, i, s, j)) for j in range(3))
def ce(k: Nat, i: Nat) -> Real:
    return ce1(k, i, 0) + ce1(k, i, 1) + sqrt(nce(gg(k, i, 0, 0), gg(k, i, 0, 1) + gg(k, i, 0, 2), gg(k, i, 0, 4) - gg(k, i, 0, 6), gg(k, i, 0, 5) - gg(k, i, 0, 7), k, i, 0, 3))
def nfe(gw: Real, ga: Real, gb: Real, gc: Real, gx: Real, gz: Real, gX: Real, gZ: Real) -> Real:
    e = min(ga, gb) / 2
    return 4 / (e * e) * sqrt(nov6(gw, ga - e, gb - e, gc, gx, gz, gX, gZ, gw, ga - e, gb - e, gc, gx, gz, gX, gZ))
def fde(k: Nat, i: Nat) -> Real:
    return abs(Ks(k)) * (pos(tau(k, i)) * nfe(eg(k, i, 0, 0), eg(k, i, 0, 1), eg(k, i, 0, 2), eg(k, i, 0, 3), eg(k, i, 0, 4), eg(k, i, 0, 5), eg(k, i, 0, 6), eg(k, i, 0, 7)))
def nt5(k: Nat) -> Nat: ...
def nt(k: Nat) -> Nat:
    return 5 + nt5(k)
def tt(k: Nat, t: Nat) -> Real: ...
def tw(k: Nat, t: Nat) -> Real: ...
def Tg(i: Nat) -> Real: ...
def Tn() -> Nat: ...
assert all(0 < Kk(k) and 0 < nt(k) and tt(k, 0) == 0 and Tg(0) == 0 and 1 <= (Tg(Tn()) + Kk(k)) * tw(k, 0) and all(0 <= tw(k, t) for t in range(nt(k))) and all(1 <= (Tg(i) + Kk(k)) * sum(tw(k, t) * exp(-(abs(tt(k, t)) * Tg(i + 1))) for t in range(nt(k))) for i in range(Tn())) for k in range(3))
def hh(k: Nat, t: Nat) -> Real: ...
def Ncount() -> Nat: ...
def Ninfo(f: Nat, n: Nat) -> Nat: ...
def Nsh(n: Nat) -> Real: ...
def Nb(f: Nat, n: Nat) -> Nat: ...
def OF(k: Nat, t: Nat, y: Nat, i: Nat) -> Nat: ...
def rnd(x: Real, b: Nat) -> Nat:
    return 0 if b == 0 else 2 ** (b - 1) + rnd(x - 2 ** (b - 1), b - 1) if x >= 2 ** (b - 1) else rnd(x, b - 1)
# The proof doesn't need to know how these are chosen.
def Nsrc(n: Nat) -> Nat: ...
def nd0(o: Nat, f: Nat) -> Nat:
    n = o if Nsrc(o) == 0 else Nsrc(o) - 1
    k = Ninfo(0, n)
    t = Ninfo(1, n)
    v = item(k, Ninfo(2, n), Ninfo(3, n), Ninfo(4, n), min(f, 7))
    h = hh(k, t)
    return sum(Nb(b, o) * 256 ** b for b in range(6)) if f == 0 else Ninfo(5, o) if f == 8 else rnd((v + (tt(k, t) + Nsh(n) if f < 3 else 0)) / (65536 * h * h) + 0.4999137, 32) - 1 if f < 4 else rnd(v / h + 67108864.4999137, 28)
@table(Ncount(), 9)
def nd(n: Nat, f: Nat) -> Nat:
    return nd0(n, f)
def node(h: Real, n: Nat, f: Nat) -> Real:
    return (real(1) if nd(n, 8) % 2 == 0 else -1) * (1000000000 * exp(-(nd(n, 0) / 4398046511104))) if f == 0 else 65536 * h * h * (nd(n, 1) + 1) if f == 1 else 65536 * h * h * (nd(n, 2) + 1) if f == 2 else 65536 * h * h * (nd(n, 3) + 1) if f == 3 else h * (real(nd(n, 4)) - 67108864) if f == 4 else h * (real(nd(n, 5)) - 67108864) if f == 5 else h * (real(nd(n, 6)) - 67108864) if f == 6 else h * (real(nd(n, 7)) - 67108864)
def k4f(a: Nat, b: Nat, c: Nat, x: Nat, z: Nat, X: Nat, Z: Nat, r: Nat, j: Nat) -> Nat:
    j0 = nd(j, 0)
    j1 = nd(j, 1)
    j2 = nd(j, 2)
    j3 = nd(j, 3)
    j4 = nd(j, 4)
    j5 = nd(j, 5)
    j6 = nd(j, 6)
    j7 = nd(j, 7)
    return kside(a + 2 + j1, b + 2 + j2, c + j3 + 2, j0, r, x, z, X, Z, j4, j5, j6, j7) + kside(a + 2 + j2, b + 2 + j1, c + j3 + 2, j0, r, x, z, X, Z, j6, j7, j4, j5)
def rscale(h: Real, r: Nat) -> Real:
    return 1000000000 * nga(PI2 * (65536 * h * h) ** 2, r / 4398046511104) / 288230376151711744
def rowv(h: Real, o: Nat, i: Nat) -> Real:
    r = Ninfo(6, o + i) * 274877906944
    a = nd(o + i, 1)
    b = nd(o + i, 2)
    c = nd(o + i, 3)
    x = nd(o + i, 4)
    z = nd(o + i, 5)
    X = nd(o + i, 6)
    Z = nd(o + i, 7)
    @table(i)
    def v(j: Nat) -> Nat:
        return k4f(a, b, c, x, z, X, Z, r, o + j)
    A = sum(v(j) for j in range(i))
    B = sum(v(j) * (nd(o + j, 8) % 2) for j in range(i))
    w = node(h, o + i, 0) * rscale(h, r)
    return w * (real(A) - 2 * real(B)) + abs(w) * (0.0000000000017 * A + 9 * real(i)) if A < 9223372036854775808 else sum(nsov(node(h, o + i, 0), node(h, o + i, 1), node(h, o + i, 2), node(h, o + i, 3), node(h, o + i, 4), node(h, o + i, 5), node(h, o + i, 6), node(h, o + i, 7), node(h, o + j, 0), node(h, o + j, 1), node(h, o + j, 2), node(h, o + j, 3), node(h, o + j, 4), node(h, o + j, 5), node(h, o + j, 6), node(h, o + j, 7)) for j in range(i))
def gram(h: Real, o: Nat, n: Nat) -> Real:
    return sum(nsov(node(h, o + i, 0), node(h, o + i, 1), node(h, o + i, 2), node(h, o + i, 3), node(h, o + i, 4), node(h, o + i, 5), node(h, o + i, 6), node(h, o + i, 7), node(h, o + i, 0), node(h, o + i, 1), node(h, o + i, 2), node(h, o + i, 3), node(h, o + i, 4), node(h, o + i, 5), node(h, o + i, 6), node(h, o + i, 7)) + 2 * rowv(h, o, i) for i in range(n))
def clus(k: Nat, t: Nat, y: Nat, i: Nat) -> Real:
    n = ni(k, y, i)
    N = n + (OF(k, t, y, i + 1) - OF(k, t, y, i))
    @table(N, 8)
    def X(m: Nat, f: Nat) -> Real:
        return fht(tt(k, t), item(k, y, i, m, f), f) if m < n else fsc(-1, node(pos(hh(k, t)), OF(k, t, y, i) + (m - n), f), f)
    return sqrt(sum(nov6(X(p, 0), X(p, 1), X(p, 2), X(p, 3), X(p, 4), X(p, 5), X(p, 6), X(p, 7), X(p, 0), X(p, 1), X(p, 2), X(p, 3), X(p, 4), X(p, 5), X(p, 6), X(p, 7)) + 2 * sum(nov6(X(p, 0), X(p, 1), X(p, 2), X(p, 3), X(p, 4), X(p, 5), X(p, 6), X(p, 7), X(q, 0), X(q, 1), X(q, 2), X(q, 3), X(q, 4), X(q, 5), X(q, 6), X(q, 7)) for q in range(p)) for p in range(N)))
assert all(OF(k, t, y, nc(k, y)) == OF(k, t, y + 1, 0) and all(OF(k, t, y, i) <= OF(k, t, y, i + 1) for i in range(nc(k, y))) for k in range(3) for t in range(nt(k)) for y in range(6))
# A second compression, among nodes of similar shape.
def Qp(b: Nat, n: Nat) -> Nat: ...
def Qn(k: Nat, t: Nat) -> Nat: ...
def QA(k: Nat, t: Nat, c: Nat) -> Nat: ...
def QB(k: Nat, t: Nat, c: Nat) -> Nat: ...
def qperm(o: Nat, q: Nat) -> Nat:
    return Qp(0, o + q) + 256 * Qp(1, o + q)  + 65536 * Qp(2, o + q)
def qinv(o: Nat, q: Nat) -> Nat:
    return Qp(3, o + q) + 256 * Qp(4, o + q)  + 65536 * Qp(5, o + q)
def qn(k: Nat, t: Nat, q: Nat) -> Nat:
    return OF(k, t, 0, 0) + qperm(OF(k, t, 0, 0), q)
assert all(QA(k, t, 0) == 0 and QA(k, t, Qn(k, t)) == OF(k, t, 6, 0) - OF(k, t, 0, 0) and all(qperm(OF(k, t, 0, 0), q) < QA(k, t, Qn(k, t)) and qinv(OF(k, t, 0, 0), qperm(OF(k, t, 0, 0), q)) == q for q in range(QA(k, t, Qn(k, t)))) and all(QA(k, t, c) <= QA(k, t, c + 1) and QB(k, t, c) <= QB(k, t, c + 1) and QB(k, t, c + 1) - QB(k, t, c) <= QA(k, t, c + 1) - QA(k, t, c) and all(nd(QB(k, t, c) + m, f + 1) == nd(qn(k, t, QA(k, t, c) + m), f + 1) for m in range(QB(k, t, c + 1) - QB(k, t, c)) for f in range(7)) for c in range(Qn(k, t))) for k in range(3) for t in range(nt(k)))
def qitem(k: Nat, t: Nat, c: Nat, m: Nat, f: Nat) -> Real:
    h = pos(hh(k, t))
    n = qn(k, t, QA(k, t, c) + m)
    return nim(node(h, n, 0) - (node(h, QB(k, t, c) + m, 0) if m < QB(k, t, c + 1) - QB(k, t, c) else 0), node(h, n, 1), node(h, n, 2), node(h, n, 3), node(h, n, 4), node(h, n, 5), node(h, n, 6), node(h, n, 7), Qp(6, n), f)
def qclus(k: Nat, t: Nat, c: Nat) -> Real:
    N = QA(k, t, c + 1) - QA(k, t, c)
    @table(N, 8)
    def X(m: Nat, f: Nat) -> Real:
        return qitem(k, t, c, m, f)
    return sqrt(sum(nov6(X(p, 0), X(p, 1), X(p, 2), X(p, 3), X(p, 4), X(p, 5), X(p, 6), X(p, 7), X(p, 0), X(p, 1), X(p, 2), X(p, 3), X(p, 4), X(p, 5), X(p, 6), X(p, 7)) + 2 * sum(nov6(X(p, 0), X(p, 1), X(p, 2), X(p, 3), X(p, 4), X(p, 5), X(p, 6), X(p, 7), X(q, 0), X(q, 1), X(q, 2), X(q, 3), X(q, 4), X(q, 5), X(q, 6), X(q, 7)) for q in range(p)) for p in range(N)))
def heat2(k: Nat, t: Nat) -> Real:
    return show(sum(qclus(k, t, c) for c in range(Qn(k, t)))) + show(sqrt(gram(pos(hh(k, t)), QB(k, t, 0), QB(k, t, Qn(k, t)) - QB(k, t, 0))))
def heatn(k: Nat, t: Nat) -> Real:
    return show(sum(clus(k, t, y, i) for y in range(6) for i in range(nc(k, y)))) + heat2(k, t)
def resid(k: Nat) -> Real:
    return show(sum(sqrt(8) * ce(k, i) + fde(k, i) / sqrt(Kk(k)) for i in range(ne(k)))) + show(sqrt(sum(tw(k, t) * heatn(k, t) ** 2 for t in range(5)) + sum(tw(k, 5 + t) * heatn(k, 5 + t) ** 2 for t in range(nt5(k)))))


# Long sums in three dimensions, compressed cluster by cluster. Job 0 is the density, in the Coulomb norm.
def jk(j: Nat) -> Nat:
    return j - 1 if j < 4 else 2 if j == 4 else 3
def ju(j: Nat) -> Nat:
    return 2 if j < 4 else 8 if j == 5 else 3
def Pi(q: Nat) -> Nat: ...
def trn(i: Nat) -> Nat:
    return i * (i + 1) // 2
assert all(Pi(trn(i) + j) == i for i in range(ne(3)) for j in range(i + 1))
def rpair(i: Nat, j: Nat, s: Nat, d: Nat, f: Nat) -> Real:
    def M(e: Nat) -> Real:
        return nmul(eg(3, i, 0, 0), eg(3, i, 0, 1), eg(3, i, 0, 2), eg(3, i, 0, 3), eg(3, i, 0, 4), eg(3, i, 0, 5), eg(3, i, 0, 6), eg(3, i, 0, 7), eg(3, j, s, 0), eg(3, j, s, 1), eg(3, j, s, 2), eg(3, j, s, 3), eg(3, j, s, 4), eg(3, j, s, 5), eg(3, j, s, 6), eg(3, j, s, 7), e)
    return fsc(0.25 if j == i else 0.5, (M(0) if f == 0 else M(2) + M(3) if f == 1 else M(6) if f == 2 else M(7)) if d == 0 else (M(0) if f == 0 else M(1) + M(3) if f == 1 else M(4) if f == 2 else M(5)), f)
def apair(k: Nat, u: Nat, i: Nat, m: Nat, d: Nat, f: Nat) -> Real:
    def M(e: Nat) -> Real:
        return nmulx(eg(k, i, d, 0), eg(k, i, d, 1), eg(k, i, d, 2), eg(k, i, d, 3), eg(k, i, d, 4), eg(k, i, d, 5), eg(k, i, d, 6), eg(k, i, d, 7), gl(vs(u) + m, 0), gl(vs(u) + m, 1), gl(vs(u) + m, 2), gl(vs(u) + m, 3), e)
    return fsc(0.5, M(0) if f == 0 else M(2) + M(3) if f == 1 else M(6) if f == 2 else M(7), f)
def src(j: Nat, p: Nat, f: Nat) -> Real:
    return rpair(Pi(p // 2 // 4), p // 2 // 4 - trn(Pi(p // 2 // 4)), p // 2 % 4, p % 2, f) if j == 0 else apair(jk(j), ju(j), p // 2 // vn(ju(j)), p // 2 % vn(ju(j)), p % 2, f)
def nsrc(j: Nat) -> Nat:
    return trn(ne(3)) * 4 * 2 if j == 0 else ne(jk(j)) * vn(ju(j)) * 2
def Jm(j: Nat) -> Nat: ...
def Jo(j: Nat, f: Nat) -> Nat: ...
def Jw(n: Nat) -> Real: ...
def Jp(b: Nat, n: Nat) -> Nat: ...
def Ji(b: Nat, n: Nat) -> Nat: ...
def Jh(n: Nat) -> Nat: ...
def Jc(n: Nat) -> Nat: ...
def Jn(j: Nat) -> Nat: ...
def Jj(n: Nat) -> Nat: ...
@table(Jo(7, 1) + 4096)
def jinv(n: Nat) -> Nat:
    return Ji(0, n) + 256 * Ji(1, n) + 65536 * Ji(2, n)
@table(Jo(7, 1))
def jperm(n: Nat) -> Nat:
    o = Jo(Jj(n), 1)
    b = 2048 * Jh(n)
    return sum(b + r if jinv(o + b + r) == n - o else 0 for r in range(min(2048, Jo(Jj(n) + 1, 1) - o - b)))
def jnode(j: Nat, m: Nat, f: Nat) -> Real:
    n = Jo(j, 0) + m
    p = Jp(0, n) + 256 * Jp(1, n) + 65536 * Jp(2, n)
    return Jw(n) if f == 0 else pos(src(j, p, 1)) if f == 1 else src(j, p, 2) if f == 2 else src(j, p, 3)
def jall(j: Nat, p: Nat, f: Nat) -> Real:
    a = p - nsrc(j)
    b = a - vn(10 + j)
    return src(j, p, f) if p < nsrc(j) else fsc(-1, gl(vs(10 + j) + a, f), f) if a < vn(10 + j) else jnode(j, b, f) if b < Jm(j) else fsc(-1, jnode(j, b - Jm(j), f), f)
def jtot(j: Nat) -> Nat:
    return nsrc(j) + (vn(10 + j) + (Jm(j) + Jm(j)))
def jker(j: Nat, gw: Real, gs: Real, gx: Real, gz: Real, hw: Real, hs: Real, hx: Real, hz: Real) -> Real:
    return nco3(gw, gs, gx, gz, hw, hs, hx, hz) if j == 0 else nov3(gw, gs, gx, gz, hw, hs, hx, hz)
def jof(j: Nat, c: Nat) -> Nat:
    return Jc(Jo(j, 2) + c)
assert all(jof(j, 0) == 0 and jof(j, Jn(j)) == jtot(j) and all(jof(j, c) <= jof(j, c + 1) for c in range(Jn(j))) and all(jperm(Jo(j, 1) + q) < jtot(j) and jinv(Jo(j, 1) + jperm(Jo(j, 1) + q)) == q for q in range(jtot(j))) for j in range(7))
def jclus(j: Nat, c: Nat) -> Real:
    N = jof(j, c + 1) - jof(j, c)
    @table(N, 4)
    def X(m: Nat, f: Nat) -> Real:
        return jall(j, jperm(Jo(j, 1) + (jof(j, c) + m)), f)
    return sqrt(sum(jker(j, X(p, 0), X(p, 1), X(p, 2), X(p, 3), X(p, 0), X(p, 1), X(p, 2), X(p, 3)) + 2 * sum(jker(j, X(p, 0), X(p, 1), X(p, 2), X(p, 3), X(q, 0), X(q, 1), X(q, 2), X(q, 3)) for q in range(p)) for p in range(N)))
def jerr(j: Nat) -> Real:
    return show(sum(jclus(j, c) for c in range(Jn(j))))
def jself(j: Nat) -> Real:
    o = vs(10 + j)
    return sum(jker(j, gl(o + p, 0), gl(o + p, 1), gl(o + p, 2), gl(o + p, 3), gl(o + q, 0), gl(o + q, 1), gl(o + q, 2), gl(o + q, 3)) + jker(j, gl(o + p, 0), gl(o + p, 1), gl(o + p, 2), gl(o + p, 3), gl(o + q, 0), gl(o + q, 1), -gl(o + q, 2), gl(o + q, 3)) for p in range(vn(10 + j)) for q in range(vn(10 + j))) / 2
def jfit(j: Nat, v: Nat) -> Real:
    return jerr(j) + show(sqrt(jself(j) - 2 * Ov(10 + j, v) + Ov(v, v)))


# The potential plus the wells is bounded below, box by box.
def grid(d: Nat, i: Nat) -> Real: ...
def ng(d: Nat) -> Nat: ...
def hy(j: Nat) -> Real: ...
def pk0() -> Real: ...
def zq(m: Nat, f: Nat) -> Real:
    return fsc((1 - 3 / 2 * pos(zt(m)) / gl(vs(9) + m, 1)) / 2, nmul3(gl(vs(9) + m, 0), gl(vs(9) + m, 1), gl(vs(9) + m, 2), gl(vs(9) + m, 3), gl(vs(9) + m, 0), gl(vs(9) + m, 1), gl(vs(9) + m, 2), gl(vs(9) + m, 3), f), f)
def wl(m: Nat, f: Nat) -> Real:
    return gl(vs(0) + m, f) if m < vn(0) else zq(m - vn(0), f) if m - vn(0) < vn(9) else fmi(zq(m - vn(0) - vn(9), f), f)
nw = vn(0) + (vn(9) + vn(9))
def ntop(w: Real, s: Real) -> Real:
    return w * nga(PI * s, 0)
def dlo(d: Nat, i: Nat, c: Real) -> Real:
    return max(0, max(0 if i == 0 else grid(d, i - 1) - c, 0 if i == ng(d) else c - grid(d, i)))
def efac(d: Nat, i: Nat, w: Real, s: Real, c: Real) -> Real:
    return exp(-(dlo(d, i, c) ** 2 / s)) if w < 0 else 0 if i == 0 or i == ng(d) else exp(-(max(grid(d, i) - c, c - grid(d, i - 1)) ** 2 / s))
@table(ng(0) + 1, ng(1) + 1, nw)
def exy(i: Nat, j: Nat, m: Nat) -> Real:
    return ntop(wl(m, 0), wl(m, 1)) * (efac(0, i, wl(m, 0), wl(m, 1), wl(m, 2)) * efac(1, j, wl(m, 0), wl(m, 1), 0))
@table(ng(2) + 1, nw)
def ez(k: Nat, m: Nat) -> Real:
    return efac(2, k, wl(m, 0), wl(m, 1), wl(m, 3))
def nlow(n: Nat, r: Real) -> Real:
    R = max(r, 2 * hy(n) / cq(n))
    return hy(n) / R ** 2 - cq(n) / R
assert all(0 < hy(n) for n in range(3))
assert all(0 <= pk0() + sum(exy(i, j, m) * ez(k, m) for m in range(nw)) + sum(nlow(n, sqrt(dlo(0, i, cx(n)) ** 2 + dlo(1, j, 0) ** 2 + dlo(2, k, cz(n)) ** 2)) for n in range(3)) for i in range(ng(0) + 1) for j in range(ng(1) + 1) for k in range(ng(2) + 1))
kloss = 8 * sum(hy(n) for n in range(3)) + 2 * sum(pos(zt(m)) / 4 * ntop(gl(vs(9) + m, 0), gl(vs(9) + m, 1)) ** 2 for m in range(vn(9)))
# The lumped tail of the Hartree potential lies below the full tail.
def n1() -> Nat: ...
def n2t() -> Nat: ...
def tl(j: Nat, f: Nat) -> Real:
    return gl(vs(1) + (n1() + j), f)
assert vs(1) == vs(0) + 1 and vn(0) == 1 + n1() and vn(1) == n1() + n2t() and all(0 <= ntop(tl(j, 0), tl(j, 1)) and tl(j, 2) == gl(vs(0) + 0, 2) and tl(j, 3) == gl(vs(0) + 0, 3) for j in range(n2t())) and ntop(gl(vs(0) + 0, 0), gl(vs(0) + 0, 1)) <= sum(ntop(tl(j, 0), tl(j, 1)) for j in range(n2t())) and 0 <= sum(ntop(tl(j, 0), tl(j, 1)) * (1 / gl(vs(0) + 0, 1) - 1 / tl(j, 1)) for j in range(n2t()))
# A positive kernel near the supersolution.
def Pn() -> Nat: ...
def Pt(l: Nat) -> Real: ...
def pzk(l: Nat, p: Nat, q: Nat, f: Nat) -> Real:
    return nzk(gl(vs(17 + l) + p, 0), gl(vs(17 + l) + p, 1), gl(vs(17 + l) + p, 2), gl(vs(17 + l) + p, 3), gl(vs(17 + l) + q, 0), gl(vs(17 + l) + q, 1), gl(vs(17 + l) + q, 2), gl(vs(17 + l) + q, 3), Pt(l), f)
def Pmax() -> Nat: ...
@table(Pn(), Pmax(), Pmax(), 8)
def pz(l: Nat, p: Nat, q: Nat, f: Nat) -> Real:
    return pzk(l, p, q, f)
def Po(l: Nat) -> Nat: ...
def nyov(n: Nat, gw: Real, ga: Real, gb: Real, gc: Real, gx: Real, gz: Real, gX: Real, gZ: Real, hw: Real, ha: Real, hb: Real, hc: Real, hx: Real, hz: Real, hX: Real, hZ: Real) -> Real:
    return nov6(gw, ga, gb, gc, gx, gz, gX, gZ, hw, ha, hb, hc, hx, hz, hX, hZ) if n == 0 else nov6(gw, ga, gb, gc, gx, gz, gX, gZ, hw, ha, hb, hc, hx, hz, hX, hZ) * (nmul(gw, ga, gb, gc, gx, gz, gX, gZ, hw, ha, hb, hc, hx, hz, hX, hZ, 3) / 2) if n == 1 else nov6(gw, ga, gb, gc, gx, gz, gX, gZ, hw, ha, hb, hc, hx, hz, hX, hZ) * (((nmul(gw, ga, gb, gc, gx, gz, gX, gZ, hw, ha, hb, hc, hx, hz, hX, hZ, 1) + nmul(gw, ga, gb, gc, gx, gz, gX, gZ, hw, ha, hb, hc, hx, hz, hX, hZ, 3)) * (nmul(gw, ga, gb, gc, gx, gz, gX, gZ, hw, ha, hb, hc, hx, hz, hX, hZ, 2) + nmul(gw, ga, gb, gc, gx, gz, gX, gZ, hw, ha, hb, hc, hx, hz, hX, hZ, 3)) + 2 * nmul(gw, ga, gb, gc, gx, gz, gX, gZ, hw, ha, hb, hc, hx, hz, hX, hZ, 3) ** 2) / 4)
def nysv(n: Nat, gw: Real, ga: Real, gb: Real, gc: Real, gx: Real, gz: Real, gX: Real, gZ: Real, hw: Real, ha: Real, hb: Real, hc: Real, hx: Real, hz: Real, hX: Real, hZ: Real) -> Real:
    return (nyov(n, gw, ga, gb, gc, gx, gz, gX, gZ, hw, ha, hb, hc, hx, hz, hX, hZ) + nyov(n, gw, ga, gb, gc, gx, gz, gX, gZ, hw, hb, ha, hc, hX, hZ, hx, hz) + nyov(n, gw, ga, gb, gc, gx, gz, gX, gZ, hw, ha, hb, hc, -hx, hz, -hX, hZ) + nyov(n, gw, ga, gb, gc, gx, gz, gX, gZ, hw, hb, ha, hc, -hX, hZ, -hx, hz)) / 4
def Pg(n: Nat, k: Nat, gw: Real, ga: Real, gb: Real, gc: Real, gx: Real, gz: Real, gX: Real, gZ: Real) -> Real:
    return sum(nysv(n + Po(l) % 2, gw, ga, gb, gc, gx, gz, gX, gZ, pz(l, p, q, 0), pz(l, p, q, 1), pz(l, p, q, 2), pz(l, p, q, 3), pz(l, p, q, 4), pz(l, p, q, 5), pz(l, p, q, 6), pz(l, p, q, 7)) for l in range(Pn()) for p in range(vn(17 + l)) for q in range(vn(17 + l))) - 2 * sum(nysv(n + 0, gw, ga, gb, gc, gx, gz, gX, gZ, eg(k, j, 0, 0), eg(k, j, 0, 1), eg(k, j, 0, 2), eg(k, j, 0, 3), eg(k, j, 0, 4), eg(k, j, 0, 5), eg(k, j, 0, 6), eg(k, j, 0, 7)) for j in range(ne(k)))
def pdist(k: Nat) -> Real:
    return sqrt(Od(k) + sum(Pg(Po(l) % 2, k, pz(l, p, q, 0), pz(l, p, q, 1), pz(l, p, q, 2), pz(l, p, q, 3), pz(l, p, q, 4), pz(l, p, q, 5), pz(l, p, q, 6), pz(l, p, q, 7)) for l in range(Pn()) for p in range(vn(17 + l)) for q in range(vn(17 + l))))


def pga() -> Real: ...
def pep() -> Real: ...
def pm() -> Real: ...
assert 0 <= pL() and 0 <= pth() and 0 < 1 - pth() and 0 <= pbe() and 0 < pal() and 0 <= pka() and 0 < pks() and 0 <= pga() and 0 < pep()
assert 0 <= Ks(2) - pga() - 1 / (2 * pep()) - kloss and 0 <= Kc(2) - pga() * pks() - pep() / 2 - 2 * pk0()
assert show(pdist(2)) < 1 / 2
assert show(2 * (resid(2) + (C1(2) * (sqrt(Ov(2, 2)) * jfit(3, 6)) + C2(2) * (sqrt(Ov(3, 3)) * jfit(4, 7))) / sqrt(pks()))) <= show(pga() * sqrt(pks()))
assert Ov(3, 3) <= 1 and 0 < Ot(1, 3, 3)
nuc = 8 / sqrt(6.723293) + 1 / 1.324
DV = Dv(1)
ONE = Od(3)
sca = 2 / ONE
eu = jfit(5, 8)
es = jfit(6, 3)
Puu = Ot(3, 8, 8)
Pss = Ot(3, 3, 3)
qa = pm() * Ov(8, 8) - abs(Puu) - 2.5 * eu ** 2
qb = pm() * Ov(3, 3) - abs(Pss) - 4 * es ** 2
assert 0 < ONE and 0 < Ov(8, 8) * Ov(3, 3) - Ov(8, 3) ** 2 and 0.99 <= pm() and show(ONE - 2 * Puu - 2 * Pss + Ov(8, 8) ** 2 + 2 * Ov(8, 3) ** 2 + Ov(3, 3) ** 2) <= 0.1 and 0 < show(qa) and show((pm() * abs(Ov(8, 3)) + abs(Ot(3, 8, 3))) ** 2) <= qa * show(qb) and sqrt(sca) * pm() < 1
erho = sca * jerr(0) + show(sqrt(sca ** 2 * jself(0) - 2 * sca * Ov(10, 1) + DV))
Eup = show(sca * Kd(1, 0, 3) - DV / 2 + erho ** 2 / 2 + nuc)
CC = pth() / (1 - pth())
e0 = jfit(1, 4)
e1 = jfit(2, 5)
r1 = resid(1)
r0 = resid(0)
b0 = show(Kd(0, pms(), 0) + pL() * (2 * Ot(0, 2, 4) - Ov(4, 4) - Ot(0, 2, 2))) - (r0 ** 2 / pal() + pL() * CC * e0 ** 2)
b1 = show(abs(Ko(0, pms(), 0, 1) + pL() * (Ot(0, 2, 5) + Ot(1, 2, 4) - Ov(4, 5) - Ot(1, 2, 2) / 2))) + (r0 * r1 / pal() + pL() * CC * e0 * e1)
b2 = Kd(0, pms(), 1) + pL() * (2 * Ot(1, 2, 5) - Ov(5, 5)) - (r1 ** 2 / pal() + pL() * CC * e1 ** 2)
assert 0 < show(b2)
Elow = show(b0 - b1 ** 2 / b2 - 2 * pms() - DV / 2 + nuc)

assert -14.9799280493 <= Elow and Eup < -14.9799256199
```

The certificate's arrays, by value or by size: ET: 40000; LT: 16384; PT: 8192; LP: 8192; V3: 6790 × 4; V3n = 6790; vs: 82; vn: 81; vm: 9 × 169; EC: 4 × 670 × 8; ne = [670, 140, 373, 540]; zt: 12; pms = 2.182772611279119; pL = 13.287425115138841; pth = 0.93; pal = 0.088; pka = 0.2; pbe = 0.26; pks = 2.75; pk0 = 0.17; hy = [0.007, 0.003, 0.003]; grid: 3 × 212; ng = [212, 143, 195]; n1 = 71; n2t = 30; Pn = 31; Po = [0, 1, 0, 0, 0, 0, 0, 0, 1, 0, 1, 0, 0, 0, 0, 0, 0, 0, 0, 0, 0, 0, 1, 0, 1, 0, 1, 1, 0, 0, 0]; Pt: 31; Pmax = 19; pm = 0.99999999999; pep = 1.8714357178589294; pga = 0.22882444774124566; xid: 3 × 670 × 2 × 4; xL: 3 × 670 × 2 × 4; tau: 3 × 670; nt = [9, 5, 8]; tt: 3 × 9; tw: 3 × 9; Tg: 8601; Tn = 8600; hh: 3 × 9; Ncount = 1181597; Ninfo: 7 × 1181597; Nb: 6 × 1181597; Nsh: 1181597; OF: 3 × 9 × 7 × 671; Nsrc: 1181597; Qp: 7 × 1181597; QA: 3 × 9 × 1000; QB: 3 × 9 × 1000; Qn = [[93, 174, 157, 93, 93, 96, 86, 72, 41], [66, 36, 49, 50, 26, 0, 0, 0, 0], [98, 170, 149, 81, 95, 101, 99, 77, 0]]; Pi: 146070; Jm = [80365, 4597, 0, 3848, 2231, 7641, 1335]; Jn = [117694, 2868, 695, 1362, 720, 6283, 1540]; Jo: 8 × 3; Jw: 100017; Jp: 3 × 100017; Ji: 3 × 1596269; Jh: 1592173; Jc: 131169; Jj: 1592173; nt5 = [4, 0, 3].

The calls to `show` printed:

```text
[0.4606828223285929830849953 +/- 4.80e-26]
[0.006279620665673104130791820 +/- 4.44e-29]
[0.001345310432863991046392683 +/- 1.95e-27]
[0.001389455201153521271673995 +/- 4.31e-28]
[6.661340426650936094565092e-5 +/- 2.02e-26]
[0.5962700708740160805530005 +/- 4.87e-26]
[0.07253631308432485178372338 +/- 1.37e-26]
[0.06032191964419865022325300 +/- 3.08e-6]
[0.2533099672721455394228059 +/- 2.86e-26]
[0.02073415585084858312763619 +/- 1.77e-26]
[0.01957764572873945907713522 +/- 4.85e-6]
[0.07401107571501161794629090 +/- 6.29e-28]
[0.006284284124580797328600671 +/- 1.13e-26]
[0.006898357778829030835700517 +/- 5.28e-6]
[54.83443289609815098881042 +/- 4.91e-24]
[28.06223963868453102169829 +/- 2.67e-24]
[239.2164877786697401261329 +/- 9.84e-9]
[50.48079535217418044559092 +/- 1.19e-24]
[6.992975993380435086933278 +/- 2.69e-25]
[55.82671971869937811677638 +/- 1.13e-7]
…
[0.1734268373038468340801311 +/- 3.38e-27]
[1.444581594491018550767129 +/- 2.22e-10]
[0.1775352117608903871517055 +/- 1.95e-26]
[0.03444327118251181287093706 +/- 2.51e-27]
[0.06396675783490411492827102 +/- 3.01e-9]
[0.04180865369330560009143688 +/- 5.30e-28]
[0.007290341605246133194298188 +/- 5.77e-28]
[0.008437877705144170742846380 +/- 1.36e-8]
[0.009562784740874159541705717 +/- 8.77e-29]
[0.002021364279049580507698985 +/- 5.52e-28]
[0.002005819477355702209666201 +/- 2.36e-8]
[0.002943806334062483932967860 +/- 1.72e-29]
[0.0007273304596425525697553806 +/- 8.76e-28]
[0.0006368942669273061058790558 +/- 3.10e-8]
[0.0004067590739396109711378813 +/- 2.30e-8]
[2.466295935144138743575716e-5 +/- 2.07e-25]
[-6.643712601318692876840242 +/- 6.53e-26]
[1.079665315905571307375173e-8 +/- 2.36e-34]
[0.01252149768775187652969564 +/- 2.40e-7]
[-14.97992804885378774758426 +/- 2.77e-10]
```

## Proof

Comments that start with `-->` or `/->` are Lean's own output: what is new in the first goal and its hypotheses before the next tactic, apart from very long entries. In them, … is a subterm that hasn't changed since that goal or hypothesis was last shown.

```lean
-- Left out here: 747 repetitive declarations (Config, unit, unitOf, …, hermiteGauss_repulsion).
section
noncomputable section
namespace MU
open QM Real Finset Filter Topology
section
variable {E ι : Type*} [NormedAddCommGroup E] [NormedSpace ℝ E] [FiniteDimensional ℝ E] [MeasureSpace E]
  [BorelSpace E] [(volume : Measure E).IsAddHaarMeasure]
/-- A positive symmetric bilinear form on rapidly decaying functions. -/
structure Form (B : (E → ℝ) → (E → ℝ) → ℝ) : Prop where
  comm : ∀ f g, B f g = B g f
  add : ∀ f g h, Rapid f → Rapid g → Rapid h → B (fun x => f x + g x) h = B f h + B g h
  mul : ∀ c f h, B (fun x => c * f x) h = c * B f h
  pos : ∀ f, Rapid f → 0 ≤ B f f
def ip (f g : E → ℝ) : ℝ := ∫ x, f x * g x
lemma ipF : Form (ip (E := E)) where
  comm f g := by simp only [ip, mul_comm]
  add f g h _ _ _ := by simp only [ip, add_mul]; /-> ⊢ ∫ (x : E), f x * h x + g x * h x = (∫ (x : E), f x * h x) + ∫ (x : E), g x * h x -/ exact integral_add (by fun_prop) (by fun_prop)
  mul c f h := by simp only [ip, mul_assoc, integral_const_mul]
  pos f _ := integral_nonneg fun _ => mul_self_nonneg _
lemma ip0 (f : E → ℝ) : 0 ≤ ip f f := integral_nonneg fun _ => mul_self_nonneg _
lemma disc {a b c : ℝ} (h : ∀ t : ℝ, 0 ≤ a + 2*t*b + t^2*c) : |b| ≤ √a * √c := by
  have h0 : 0 ≤ a := by simpa using h 0
  have := discrim_le_zero (a := c) (b := 2*b) (c := a) fun t => by linarith [h t]
  rw [← sqrt_mul h0]; apply abs_le_sqrt; unfold discrim at this; linarith
def nr (B : (E → ℝ) → (E → ℝ) → ℝ) (f : E → ℝ) := √(B f f)
lemma nr0 (B) (f : E → ℝ) : 0 ≤ nr B f := sqrt_nonneg _
namespace Form
variable {B : (E → ℝ) → (E → ℝ) → ℝ} (b : Form B) {f g h : E → ℝ}
include b
lemma zero : B (fun _ => 0) h = 0 := by simpa using b.mul 0 h h
lemma sub (hf : Rapid f) (hg : Rapid g) (hh : Rapid h) : B (fun x => f x - g x) h = B f h - B g h := by
  have := b.add (fun x => f x - g x) g h (by fun_prop) hg hh
  --> this : B (fun x => f x - g x + g x) h = B (fun x => f x - g x) h + B g h
  simp only [sub_add_cancel] at this; /-> this : B (fun x => f x) h = B (fun x => f x - g x) h + B g h -/ linarith
lemma sum (s : Finset ι) (u : ι → E → ℝ) (hu : ∀ i, Rapid (u i)) (hh : Rapid h) :
    B (fun x => ∑ i ∈ s, u i x) h = ∑ i ∈ s, B (u i) h := by
  induction s using Finset.cons_induction with
  --> ⊢ B (fun x => ∑ i ∈ ∅, u i x) h = ∑ i ∈ ∅, B (u i) h
  | empty => exact b.zero
  --> a : ι;  ha : a ∉ s;  ih : B (fun x => ∑ i ∈ s, u i x) h = ∑ i ∈ s, B (u i) h
  --> ⊢ B (fun x => ∑ i ∈ cons a s ha, u i x) h = ∑ i ∈ cons a s ha, B (u i) h
  | cons a s ha ih => simp only [sum_cons]; /-> ⊢ B (fun x => u a x + ∑ i ∈ s, u i x) h = B (u a) h + ∑ i ∈ s, B (u i) h -/ rw [b.add _ _ _ (hu a) (by fun_prop) hh, ih]
lemma add' (hf : Rapid f) (hg : Rapid g) (hh : Rapid h) : B h (fun x => f x + g x) = B h f + B h g := by
  simp only [b.comm h]; /-> ⊢ B (fun x => f x + g x) h = B f h + B g h -/ exact b.add _ _ _ hf hg hh
lemma sub' (hf : Rapid f) (hg : Rapid g) (hh : Rapid h) : B h (fun x => f x - g x) = B h f - B h g := by
  simp only [b.comm h]; /-> ⊢ B (fun x => f x - g x) h = B f h - B g h -/ exact b.sub hf hg hh
lemma mul' (c : ℝ) : B h (fun x => c * f x) = c * B h f := by simp only [b.comm h, b.mul]
lemma sum' (s : Finset ι) (u : ι → E → ℝ) (hu : ∀ i, Rapid (u i)) (hh : Rapid h) :
    B h (fun x => ∑ i ∈ s, u i x) = ∑ i ∈ s, B h (u i) := by
  simp only [b.comm h]; /-> ⊢ B (fun x => ∑ i ∈ s, u i x) h = ∑ x ∈ s, B (u x) h -/ exact b.sum s u hu hh
lemma sums {κ : Type*} (s : Finset ι) (t : Finset κ) (u : ι → E → ℝ) (v : κ → E → ℝ) (hu : ∀ i, Rapid (u i)) (hv : ∀ i, Rapid (v i)) :
    B (fun x => ∑ i ∈ s, u i x) (fun x => ∑ i ∈ t, v i x) = ∑ i ∈ s, ∑ j ∈ t, B (u i) (v j) := by
  rw [b.sum s u hu (by fun_prop)]; /-> ⊢ (∑ i ∈ s, B (u i) fun x => ∑ i ∈ t, v i x) = ∑ i ∈ s, ∑ j ∈ t, B (u i) (v j) -/ exact sum_congr rfl fun i _ => b.sum' t v hv (hu i)
end Form
end
macro "fp" : tactic => `(tactic| first | assumption | (intros; fun_prop))
macro "lin " b:term:max l:(Lean.Parser.Tactic.location)? : tactic => `(tactic|
  simp (disch := fp) only [Form.add $b, Form.add' $b, Form.sub $b, Form.sub' $b, Form.mul $b, Form.mul' $b] $[$l]?)
section
variable {E ι : Type*} [NormedAddCommGroup E] [NormedSpace ℝ E] [FiniteDimensional ℝ E] [MeasureSpace E]
  [BorelSpace E] [(volume : Measure E).IsAddHaarMeasure]
namespace Form
variable {B : (E → ℝ) → (E → ℝ) → ℝ} (b : Form B) {f g h : E → ℝ}
include b
lemma cs (hf : Rapid f) (hg : Rapid g) : |B f g| ≤ nr B f * nr B g := disc fun t => by
  --> ⊢ 0 ≤ B f f + 2 * t * B f g + t ^ 2 * B g g
  have := b.pos (fun x => f x + t * g x) (by fun_prop)
  --> this : 0 ≤ B (fun x => f x + t * g x) fun x => f x + t * g x
  lin b at this; rw [b.comm g f] at this; /-> this : 0 ≤ B f f + t * B f g + (t * B f g + t * (t * B g g)) -/ linarith
lemma nsq (hf : Rapid f) : nr B f ^ 2 = B f f := sq_sqrt (b.pos f hf)
lemma tri (hf : Rapid f) (hg : Rapid g) : nr B (fun x => f x + g x) ≤ nr B f + nr B g := by
  refine sqrt_le_iff.2 ⟨add_nonneg (nr0 _ _) (nr0 _ _), ?_⟩
  --> ⊢ (B (fun x => f x + g x) fun x => f x + g x) ≤ (nr B f + nr B g) ^ 2
  lin b; /-> ⊢ B f f + B f g + (B g f + B g g) ≤ (nr B f + nr B g) ^ 2 -/ linarith [(abs_le.1 (b.cs hf hg)).2, b.nsq hf, b.nsq hg, b.comm f g]
lemma nmul (c : ℝ) : nr B (fun x => c * f x) = |c| * nr B f := by
  unfold nr; /-> ⊢ √(B (fun x => c * f x) fun x => c * f x) = |c| * √(B f f) -/ rw [b.mul, b.mul', ← mul_assoc, sqrt_mul (mul_self_nonneg _), sqrt_mul_self_eq_abs]
lemma tris (s : Finset ι) (u : ι → E → ℝ) (hu : ∀ i, Rapid (u i)) :
    nr B (fun x => ∑ i ∈ s, u i x) ≤ ∑ i ∈ s, nr B (u i) := by
  induction s using Finset.cons_induction with
  --> ⊢ (nr B fun x => ∑ i ∈ ∅, u i x) ≤ ∑ i ∈ ∅, nr B (u i)
  | empty => simp [nr, b.zero]
  --> a : ι;  ha : a ∉ s;  ih : (nr B fun x => ∑ i ∈ s, u i x) ≤ ∑ i ∈ s, nr B (u i)
  --> ⊢ (nr B fun x => ∑ i ∈ cons a s ha, u i x) ≤ ∑ i ∈ cons a s ha, nr B (u i)
  | cons a s ha ih => simp only [sum_cons]; /-> ⊢ (nr B fun x => u a x + ∑ i ∈ s, u i x) ≤ nr B (u a) + ∑ i ∈ s, nr B (u i) -/ exact (b.tri (hu a) (by fun_prop)).trans (by linarith)
lemma sub2 (hf : Rapid f) (hg : Rapid g) : B (fun x => f x - g x) (fun x => f x - g x) = B f f - 2 * B f g + B g g := by
  lin b; /-> ⊢ B f f - B f g - (B g f - B g g) = B f f - 2 * B f g + B g g -/ linarith [b.comm f g]
end Form
lemma tip {F G : ℕ → E → ℝ} {f g} (h : Converges F f) (k : Converges G g) :
    Tendsto (fun n => ip (F n) (G n)) atTop (𝓝 (ip f g)) := (h.mul k).integral
lemma ip_ae {f g f' g' : E → ℝ} (h : ∀ᵐ x, f x = f' x) (k : ∀ᵐ x, g x = g' x) : ip f g = ip f' g' :=
  integral_congr_ae (by filter_upwards [h, k] with x a b; /-> x : E;  a : f x = f' x;  b : g x = g' x  ⊢ f x * g x = f' x * g' x -/ rw [a, b])
def dd (v : E) (f g : E → ℝ) := ip (pd v f) (pd v g)
lemma dd_add (v) {f g h : E → ℝ} (hf : Trial f) (hg : Trial g) (hh : Trial h) :
    dd v (fun x => f x + g x) h = dd v f h + dd v g h := by
  unfold dd; rw [← ipF.add _ _ _ (by fp) (by fp) (by fp)]
  --> ⊢ ip (pd v fun x => f x + g x) (pd v h) = ip (fun x => pd v f x + pd v g x) (pd v h)
  refine ip_ae ?_ (by simp)
  --> ⊢ ∀ᵐ (x : E), pd v (fun x => f x + g x) x = pd v f x + pd v g x
  filter_upwards [hf.ae_differentiableAt, hg.ae_differentiableAt] with x using pd_add
lemma dd_mul (v c) (f h : E → ℝ) : dd v (fun x => c * f x) h = c * dd v f h := by
  simp only [dd, ip, pd_const_mul, mul_assoc, integral_const_mul]
end

lemma fub {f : F6} (h : Integrable f) : ∫ p, f p = ∫ x, ∫ y, f (x, y) := integral_prod f h
lemma fub' {f : F6} (h : Integrable f) : ∫ p, f p = ∫ y, ∫ x, f (x, y) := integral_prod_symm f h
lemma iswap (f : F6) : ∫ p : EE, f (p.2, p.1) = ∫ p, f p := integral_prod_swap f
lemma imul (f g : F3) : ∫ p : EE, f p.1 * g p.2 = (∫ x, f x) * ∫ x, g x := integral_prod_mul f g
def ts (f g : F3) : F6 := fun p => f p.1 * g p.2
@[fun_prop] lemma ts_r {f g} (hf : Rapid f) (hg : Rapid g) : Rapid (ts f g) := hf.tensor hg
lemma ts_t {f g} (hf : Test f) (hg : Test g) : Test (ts f g) :=
  ⟨(hf.smooth.comp contDiff_fst).mul (hg.smooth.comp contDiff_snd),
   .intro (hf.compact.prod hg.compact) fun p hp => by
    --> ⊢ ts f g p = 0
    rcases not_and_or.1 hp with h | h <;> simp [ts, image_eq_zero_of_notMem_tsupport h]⟩
attribute [fun_prop] ts_t
lemma ip_ts (f g h k) : ip (ts f g) (ts h k) = ip f h * ip g k := by
  unfold ip ts; rw [← imul]; congr 1; ext; /-> x✝ : Space × Space  ⊢ f x✝.1 * g x✝.2 * (h x✝.1 * k x✝.2) = f x✝.1 * h x✝.1 * (g x✝.2 * k x✝.2) -/ ring
def WW : F6 := fun p => ‖p.1 - p.2‖⁻¹
@[fun_prop] lemma WW_w : Weight WW := Weight.inv_norm Onto.fst_sub_snd
def co (f g : F3) : ℝ := ∫ p, WW p * ts f g p
lemma co_eq {f g} (hf : Rapid f) (hg : Rapid g) : co f g = ∫ x, ∫ y, f x * g y / ‖x - y‖ := by
  rw [co, fub (by fp)]; /-> ⊢ ∫ (x : Space) (y : Space), WW (x, y) * ts f g (x, y) = ∫ (x : Space) (y : Space), f x * g y / ‖x - y‖ -/ simp only [WW, ts, div_eq_inv_mul]
lemma coF : Form co where
  comm f g := by rw [co, ← iswap]; congr 1; ext p; /-> p : Space × Space  ⊢ WW (p.2, p.1) * ts f g (p.2, p.1) = WW p * ts g f p -/ simp [WW, ts, norm_sub_rev, mul_comm]
  add f g h _ _ _ := by unfold co; rw [← integral_add (by fp) (by fp)]; congr 1; ext; simp only [ts]; /-> x✝ : Space × Space  ⊢ WW x✝ * ((f x✝.1 + g x✝.1) * h x✝.2) = WW x✝ * (f x✝.1 * h x✝.2) + WW x✝ * (g x✝.1 * h x✝.2) -/ ring
  mul c f h := by unfold co; rw [← integral_const_mul]; congr 1; ext; simp only [ts]; /-> x✝ : Space × Space  ⊢ WW x✝ * (c * f x✝.1 * h x✝.2) = c * (WW x✝ * (f x✝.1 * h x✝.2)) -/ ring
  pos f h := by rw [co_eq h h]; /-> ⊢ 0 ≤ ∫ (x : Space) (y : Space), f x * f y / ‖x - y‖ -/ exact coulomb_self_nonneg h.integrable (Electrostatics.integrable h h)

def mg (f : F6) : F3 := fun y => ∫ x, f (x, y)
lemma mg_bd {f : F6} {k : ℕ} {C : ℝ} (h : ∀ p, (1+‖p‖)^(k+4) * |f p| ≤ C) (x y : Space) :
    ‖(1+‖y‖)^k * f (x, y)‖ ≤ C * ((1+‖x‖)^4)⁻¹ := by
  rw [le_mul_inv_iff₀ (by positivity), norm_eq_abs, abs_mul, abs_of_nonneg (by positivity), mul_right_comm]
  --> ⊢ (1 + ‖y‖) ^ k * (1 + ‖x‖) ^ 4 * |f (x, y)| ≤ C
  refine le_trans ?_ (h (x, y)); rw [pow_add]; /-> ⊢ (1 + ‖y‖) ^ k * (1 + ‖x‖) ^ 4 * |f (x, y)| ≤ (1 + ‖(x, y)‖) ^ k * (1 + ‖(x, y)‖) ^ 4 * |f (x, y)| -/ gcongr <;> simp
lemma i4 : Integrable fun x : Space => ((1+‖x‖)^4)⁻¹ := by
  simpa using integrable_one_add_norm (E := Space) (μ := volume) (r := 4) (by simp; norm_num)
lemma mg_c {F : ℕ → F6} {f} (h : Converges F f) : Converges (fun n => mg (F n)) (mg f) := by
  refine ⟨fun n => (h.measurable n).stronglyMeasurable.integral_prod_left'.measurable, fun k => ?_, ?_⟩
  --> k : ℕ  ⊢ ∃ C, ∀ (n : ℕ) (x : Space), (1 + ‖x‖) ^ k * |mg (F n) x| ≤ C
  · obtain ⟨C, hC⟩ := h.decay (k+4)
    --> C : ℝ;  hC : ∀ (n : ℕ) (x : Space × Space), (1 + ‖x‖) ^ (k + 4) * |F n x| ≤ C
    refine ⟨∫ x : Space, C * ((1+‖x‖)^4)⁻¹, fun n y => ?_⟩
    --> n : ℕ;  y : Space  ⊢ (1 + ‖y‖) ^ k * |mg (F n) y| ≤ ∫ (x : Space), C * ((1 + ‖x‖) ^ 4)⁻¹
    have := norm_integral_le_of_norm_le (i4.const_mul C) (.of_forall fun x => mg_bd (hC n) x y)
    --> this : ‖∫ (x : Space), (1 + ‖y‖) ^ k * F n (x, y)‖ ≤ ∫ (x : Space), C * ((1 + ‖x‖) ^ 4)⁻¹
    rwa [integral_const_mul, norm_eq_abs, abs_mul, abs_of_nonneg (by positivity)] at this
  --> ⊢ ∀ᵐ (x : Space), Tendsto (fun x_1 => mg (F x_1) x) atTop (𝓝 (mg f x))
  · obtain ⟨C, hC⟩ := h.decay (0+4)
    --> C : ℝ;  hC : ∀ (n : ℕ) (x : Space × Space), (1 + ‖x‖) ^ (0 + 4) * |F n x| ≤ C
    filter_upwards [Measure.ae_ae_of_ae_prod ((Measure.measurePreserving_swap (μ := volume) (ν := volume)).quasiMeasurePreserving.ae h.tendsto)] with y hy
    --> y : Space;  hy : ∀ᵐ (y_1 : Space), Tendsto (fun x => F x (y, y_1).swap) atTop (𝓝 (f (y, y_1).swap))
    --> ⊢ Tendsto (fun x => mg (F x) y) atTop (𝓝 (mg f y))
    exact tendsto_integral_of_dominated_convergence _ (fun n => ((h.measurable n).comp (by fp)).aestronglyMeasurable) (i4.const_mul C)
      (fun n => .of_forall fun x => by simpa using mg_bd (hC n) x y) hy
lemma mg_r {f} (h : Rapid f) : Rapid (mg f) :=
  have c := mg_c h.converges
  ⟨c.measurable 0, fun k => (c.decay k).imp fun _ h => h 0⟩
lemma psl (y : Space) : Proper fun x : Space => (x, y) := .of_leftInverse (by fp) LipschitzWith.prod_fst fun _ => rfl
lemma rsl {f : F6} (h : Rapid f) (y) : Rapid fun x => f (x, y) := h.comp (psl y)
lemma mg_i {f : F6} {V : F3} (h : Rapid f) (hV : Weight V) : ∫ y, V y * mg f y = ∫ p, V p.2 * f p := by
  rw [fub' (by fp)]; /-> ⊢ ∫ (y : Space), V y * mg f y = ∫ (y : Space) (x : Space), V (x, y).2 * f (x, y) -/ simp only [mg, integral_const_mul]
def Ap (f : F6) (u : F3) : F3 := mg fun p => u p.1 * f p
def rho (f : F6) : F3 := fun y => 2 * mg (fun p => f p * f p) y
lemma r1 {f : F6} {u : F3} (h : Rapid f) (hu : Rapid u) : Rapid fun p => u p.1 * f p := by
  have := hu.slow; /-> this : Slow u -/ fun_prop
@[fun_prop] lemma Ap_r {f u} (h : Rapid f) (hu : Rapid u) : Rapid (Ap f u) := mg_r (r1 h hu)
@[fun_prop] lemma rho_r {f} (h : Rapid f) : Rapid (rho f) := (mg_r (by fp)).const_mul 2
lemma Ap_ip {f u v} (h : Rapid f) (hu : Rapid u) (hv : Rapid v) : ip (Ap f u) v = ip f (ts u v) := by
  rw [ipF.comm, ip, Ap, mg_i (r1 h hu) hv.weight]; congr 1; ext; simp only [ts]; /-> x✝ : Space × Space  ⊢ v x✝.2 * (u x✝.1 * f x✝) = f x✝ * (u x✝.1 * v x✝.2) -/ ring
lemma Ap_c {F : ℕ → F6} {f u} (h : Converges F f) (hu : Rapid u) : Converges (fun n => Ap (F n) u) (Ap f u) := by
  obtain ⟨B, hB⟩ := hu.decay 0
  --> B : ℝ;  hB : ∀ (x : Space), (1 + ‖x‖) ^ 0 * |u x| ≤ B
  exact mg_c (h.bounded_mul (B := B) (fun _ => hu.measurable.comp measurable_fst) (fun _ p => by simpa using hB p.1)
    (.of_forall fun _ _ => tendsto_const_nhds))
lemma Ap_add {f g u} (h : Rapid f) (hg : Rapid g) (hu : Rapid u) : Ap (fun p => f p + g p) u = fun y => Ap f u y + Ap g u y :=
  funext fun y => ipF.add' (rsl h y) (rsl hg y) hu
lemma Ap_mul (c f u) : Ap (fun p => c * f p) u = fun y => c * Ap f u y := funext fun _ => ipF.mul' (E := Space) c
lemma Ap_sum {ι : Type*} (s : Finset ι) (f : ι → F6) {u} (h : ∀ i, Rapid (f i)) (hu : Rapid u) :
    Ap (fun p => ∑ i ∈ s, f i p) u = fun y => ∑ i ∈ s, Ap (f i) u y :=
  funext fun y => ipF.sum' s _ (fun i => rsl (h i) y) hu
lemma Ap_le {f u} (h : Rapid f) (hu : Rapid u) : nr ip (Ap f u) ≤ nr ip f * nr ip u := by
  have r := Ap_r h hu
  --> r : Rapid (Ap f u)
  have := (abs_le.1 (ipF.cs h (ts_r hu r))).2
  --> this : ip f (ts u (Ap f u)) ≤ nr ip f * nr ip (ts u (Ap f u))
  rw [← Ap_ip h hu r, ← ipF.nsq r, show nr ip (ts u (Ap f u)) = nr ip u * nr ip (Ap f u) by
    rw [nr, ip_ts, sqrt_mul (ip0 _)]; rfl] at this
  --> this : nr ip (Ap f u) ^ 2 ≤ nr ip f * (nr ip u * nr ip (Ap f u))
  nlinarith [mul_nonneg (nr0 ip f) (nr0 ip u)]
lemma ts_c {F : ℕ → F3} {f} (h : Converges F f) : Converges (fun n => ts (F n) (F n)) (ts f f) := by
  refine ⟨fun n => by have := h.measurable n; unfold ts; fun_prop, fun k => ?_, ?_⟩
  --> k : ℕ  ⊢ ∃ C, ∀ (n : ℕ) (x : Space × Space), (1 + ‖x‖) ^ k * |ts (F n) (F n) x| ≤ C
  · obtain ⟨C, hC⟩ := h.decay k
    --> C : ℝ;  hC : ∀ (n : ℕ) (x : Space), (1 + ‖x‖) ^ k * |F n x| ≤ C
    refine ⟨C*C, fun n p => le_trans ?_ (mul_le_mul (hC n p.1) (hC n p.2) (by positivity) (le_trans (by positivity) (hC 0 0)))⟩
    --> n : ℕ;  p : Space × Space
    --> ⊢ (1 + ‖p‖) ^ k * |ts (F n) (F n) p| ≤ (1 + ‖p.1‖) ^ k * |F n p.1| * ((1 + ‖p.2‖) ^ k * |F n p.2|)
    rw [ts, abs_mul, mul_mul_mul_comm, ← mul_pow]; gcongr
    --> ⊢ 1 + ‖p‖ ≤ (1 + ‖p.1‖) * (1 + ‖p.2‖)
    rw [Prod.norm_def]; /-> ⊢ 1 + max ‖p.1‖ ‖p.2‖ ≤ (1 + ‖p.1‖) * (1 + ‖p.2‖) -/ rcases max_choice ‖p.1‖ ‖p.2‖ with e | e <;> rw [e] <;> nlinarith [norm_nonneg p.1, norm_nonneg p.2]
  --> ⊢ ∀ᵐ (x : Space × Space), Tendsto (fun x_1 => ts (F x_1) (F x_1) x) atTop (𝓝 (ts f f x))
  · filter_upwards [(Measure.quasiMeasurePreserving_fst (ν := (volume : Measure Space))).ae h.tendsto,
      (Measure.quasiMeasurePreserving_snd (μ := (volume : Measure Space))).ae h.tendsto] with p a b using a.mul b

def kx (f g : F6) := ∑ k, dd (unit k, 0) f g
def ky (f g : F6) := ∑ k, dd (0, unit k) f g
def kin (f g : F6) := (kx f g + ky f g) / 2
def pot (V f g : F6) := ∫ p, V p * (f p * g p)
lemma kx0 (f) : 0 ≤ kx f f := sum_nonneg fun _ _ => ip0 _
lemma ky0 (f) : 0 ≤ ky f f := sum_nonneg fun _ _ => ip0 _
lemma kin0 (f) : 0 ≤ kin f f := by unfold kin; /-> ⊢ 0 ≤ (kx f f + ky f f) / 2 -/ linarith [kx0 f, ky0 f]
/-- A continuous symmetric bilinear form on trial functions. -/
structure Bil (B : F6 → F6 → ℝ) : Prop where
  comm : ∀ f g, B f g = B g f
  add : ∀ f g h, Trial f → Trial g → Trial h → B (fun x => f x + g x) h = B f h + B g h
  mul : ∀ c f h, B (fun x => c * f x) h = c * B f h
  lim : ∀ {F G f g}, Approximates F f → Approximates G g → Tendsto (fun n => B (F n) (G n)) atTop (𝓝 (B f g))
  lim1 : ∀ {F f g}, Approximates F f → Trial g → Tendsto (fun n => B (F n) g) atTop (𝓝 (B f g))
namespace Bil
variable {B C : F6 → F6 → ℝ} (b : Bil B)
include b
lemma plus (c : Bil C) : Bil fun f g => B f g + C f g :=
  ⟨fun f g => by rw [b.comm, c.comm], fun f g h x y z => by rw [b.add _ _ _ x y z, c.add _ _ _ x y z]; /-> ⊢ B f h + B g h + (C f h + C g h) = B f h + C f h + (B g h + C g h) -/ ring,
   fun _ _ _ => by rw [b.mul, c.mul]; ring, fun x y => (b.lim x y).add (c.lim x y), fun x y => (b.lim1 x y).add (c.lim1 x y)⟩
lemma times (c : ℝ) : Bil fun f g => c * B f g :=
  ⟨fun f g => by rw [b.comm], fun f g h x y z => by rw [b.add _ _ _ x y z]; /-> ⊢ c * (B f h + B g h) = c * B f h + c * B g h -/ ring,
   fun _ _ _ => by rw [b.mul]; ring, fun x y => (b.lim x y).const_mul c, fun x y => (b.lim1 x y).const_mul c⟩
lemma add' (f g h) (x : Trial f) (y : Trial g) (z : Trial h) : B h (fun x => f x + g x) = B h f + B h g := by
  simp only [b.comm h]; exact b.add _ _ _ x y z
lemma mul' (c f h) : B h (fun x => c * f x) = c * B h f := by simp only [b.comm h, b.mul]
lemma sum {ι : Type*} {h} (s : Finset ι) (u : ι → F6) (hu : ∀ i, Trial (u i)) (hh : Trial h) :
    B (fun x => ∑ i ∈ s, u i x) h = ∑ i ∈ s, B (u i) h := by
  induction s using Finset.cons_induction with
  --> ⊢ B (fun x => ∑ i ∈ ∅, u i x) h = ∑ i ∈ ∅, B (u i) h
  | empty => simpa using b.mul 0 h h
  --> a : ι;  ha : a ∉ s;  ih : B (fun x => ∑ i ∈ s, u i x) h = ∑ i ∈ s, B (u i) h
  --> ⊢ B (fun x => ∑ i ∈ cons a s ha, u i x) h = ∑ i ∈ cons a s ha, B (u i) h
  | cons a s ha ih => simp only [sum_cons]; rw [b.add _ _ _ (hu a) (by fun_prop) hh, ih]
lemma sum' {ι : Type*} {h} (s : Finset ι) (u : ι → F6) (hu : ∀ i, Trial (u i)) (hh : Trial h) :
    B h (fun x => ∑ i ∈ s, u i x) = ∑ i ∈ s, B h (u i) := by
  simp only [b.comm h]; exact b.sum s u hu hh
lemma sq {f g} (x : Trial f) (y : Trial g) (t : ℝ) :
    B (fun p => f p + t * g p) (fun p => f p + t * g p) = B f f + 2*t*B f g + t^2*B g g := by
  simp (disch := fp) only [b.add, b.add', b.mul, b.mul']; rw [b.comm g f]; /-> ⊢ B f f + t * B f g + (t * B f g + t * (t * B g g)) = B f f + 2 * t * B f g + t ^ 2 * B g g -/ ring
end Bil
lemma ipB : Bil ip := ⟨ipF.comm, fun _ _ _ a b c => ipF.add _ _ _ a.rapid b.rapid c.rapid, ipF.mul, fun a b => tip a.value b.value,
  fun a b => tip a.value b.rapid.converges⟩
lemma ddB (v : EE) : Bil (dd v) := ⟨fun _ _ => ipF.comm _ _, fun _ _ _ => dd_add v, dd_mul v, fun a b => tip (a.slope v) (b.slope v),
  fun a b => tip (a.slope v) (Rapid.converges (by fp))⟩
lemma kinB : Bil kin := by
  unfold kin kx ky; simp only [Fin.sum_univ_three, div_eq_inv_mul]
  --> ⊢ Bil fun f g => 2⁻¹ * (dd (unit 0, 0) f g + dd (unit 1, 0) f g + dd (unit 2, 0) f g + (dd (0, unit 0) f g + dd (0, unit 1) f g + dd (0, unit 2) f g))
  exact ((((ddB _).plus (ddB _)).plus (ddB _)).plus (((ddB _).plus (ddB _)).plus (ddB _))).times _
lemma potB {V} (hV : Weight V) : Bil (pot V) where
  comm f g := by simp only [pot, mul_comm]
  add f g h _ _ _ := by simp only [pot, add_mul, mul_add]; /-> ⊢ ∫ (p : Space × Space), V p * (f p * h p) + V p * (g p * h p) = (∫ (p : Space × Space), V p * (f p * h p)) + ∫ (p : Space × Space), V p * (g p * h p) -/ exact integral_add (by fp) (by fp)
  mul c f h := by unfold pot; rw [← integral_const_mul]; congr 1; ext; /-> x✝ : Space × Space  ⊢ V x✝ * ((fun x => c * f x) x✝ * h x✝) = c * (V x✝ * (f x✝ * h x✝)) -/ ring
  lim a b := (a.value.mul b.value).integral_mul hV
  lim1 a b := (a.value.mul b.rapid.converges).integral_mul hV
def Pu (u : F3) (f g : F6) := ip (Ap f u) (Ap g u)
lemma PuB {u} (hu : Rapid u) : Bil (Pu u) where
  comm f g := ipF.comm _ _
  add f g h a b c := by unfold Pu; rw [Ap_add a.rapid b.rapid hu]; /-> ⊢ ip (fun y => Ap f u y + Ap g u y) (Ap h u) = ip (Ap f u) (Ap h u) + ip (Ap g u) (Ap h u) -/ lin ipF
  mul c f h := by unfold Pu; /-> ⊢ ip (Ap (fun x => c * f x) u) (Ap h u) = c * ip (Ap f u) (Ap h u) -/ rw [Ap_mul, ipF.mul]
  lim a b := tip (Ap_c a.value hu) (Ap_c b.value hu)
  lim1 a b := tip (Ap_c a.value hu) (Ap_c b.rapid.converges hu)
def VV (V : F3) : F6 := fun p => V p.1 + V p.2 - WW p
@[fun_prop] lemma VV_w {V} (h : Weight V) : Weight (VV V) := by unfold VV; /-> ⊢ Weight fun p => V p.1 + V p.2 - WW p -/ fun_prop
def KK (V : F3) (s c : ℝ) (f g : F6) := s * kin f g + pot (VV V) f g + c * ip f g
lemma KKB {V} (h : Weight V) (s c) : Bil (KK V s c) := ((kinB.times s).plus (potB (VV_w h))).plus (ipB.times c)
def AA (κ : ℝ) (f : F6) := kin f f + κ * ip f f
lemma potV {V f g} (h : Weight V) (hf : Trial f) (hg : Trial g) :
    pot (VV V) f g = pot (fun p => V p.1) f g + pot (fun p => V p.2) f g - pot WW f g := by
  simp (disch := fun_prop) only [pot, VV, add_mul, sub_mul, integral_add, integral_sub]

lemma pd_sl {f : F6} (h : Test f) (v x y : Space) : pd v (fun x => f (x, y)) x = pd (v, 0) f (x, y) :=
  (pd_of_hasFDerivAt ((h.differentiable (x, y)).hasFDerivAt.comp x (hasFDerivAt_prodMk_left x y))).trans (by simp [pd])
lemma slice_le {f V : F6} (h : Test f) (hV : Weight V) (c : ℝ)
    (H : ∀ y u, Test u → ∫ x, V (x, y) * u x ^ 2 ≤ c * ∫ x, gradSq u x) : pot V f f ≤ c * kx f f := by
  have i1 : Integrable fun p => V p * (f p * f p) := by fp
  have i2 : Integrable fun p => c * ∑ k, pd (unit k, 0) f p * pd (unit k, 0) f p := by fp
  simp only [kx, dd, ip]; rw [← integral_finsetSum _ (by fp), ← integral_const_mul, pot, fub' i1, fub' i2]
  --> ⊢ ∫ (y : Space) (x : Space), V (x, y) * (f (x, y) * f (x, y)) ≤ ∫ (y : Space) (x : Space), c * ∑ k, pd (unit k, 0) f (x, y) * pd (unit k, 0) f (x, y)
  refine integral_mono i1.integral_prod_right i2.integral_prod_right fun y => ?_
  --> y : Space  ⊢ ∫ (x : Space), V (x, y) * (f (x, y) * f (x, y)) ≤ ∫ (x : Space), …
  simpa only [gradSq, pd_sl h, sq, integral_const_mul] using H y _ (h.comp (psl y) (by fp))
lemma W_le {f} (h : Test f) (Z : ℝ) : 2*Z*pot WW f f ≤ kx f f + Z^2 * ip f f := by
  have := slice_le (V := fun p => 2*Z*WW p - Z^2) h (by fp) 1 fun y u hu => by
    --> y : Space;  u : Space → ℝ;  hu : Test u
    --> ⊢ ∫ (x : Space), (2 * Z * WW (x, y) - Z ^ 2) * u x ^ 2 ≤ 1 * ∫ (x : Space), gradSq u x
    simp (disch := fun_prop) only [WW, sub_mul, mul_assoc, integral_sub, integral_const_mul]
    --> ⊢ 2 * (Z * ∫ (a : Space), ‖a - y‖⁻¹ * u a ^ 2) - Z ^ 2 * ∫ (a : Space), u a ^ 2 ≤ 1 * ∫ (x : Space), gradSq u x
    have := coulomb_le hu y Z; simp only [one_div] at this; /-> this : 2 * Z * ∫ (x : Space), ‖x - y‖⁻¹ * u x ^ 2 ≤ (∫ (x : Space), gradSq u x) + Z ^ 2 * ∫ (x : Space), u x ^ 2 -/ linarith
  --> this : pot (fun p => 2 * Z * WW p - Z ^ 2) f f ≤ 1 * kx f f
  simp (disch := fun_prop) only [pot, sub_mul, mul_assoc, integral_sub, integral_const_mul] at this
  --> this : 2 * (Z * ∫ (a : Space × Space), WW a * (f a * f a)) - Z ^ 2 * ∫ (a : Space × Space), f a * f a ≤ 1 * kx f f
  unfold pot ip; /-> ⊢ 2 * Z * ∫ (p : Space × Space), WW p * (f p * f p) ≤ kx f f + Z ^ 2 * ∫ (x : Space × Space), f x * f x -/ linarith
/-- Hardy's inequality, about a point that may depend on the other particle. -/
lemma hardy6 {f g : F6} (h : Test f) (hg : Rapid g) (C : Space → Space) (hC : Onto fun p : EE => p.1 - C p.2) :
    |pot (fun p => ‖p.1 - C p.2‖⁻¹) f g| ≤ √(8 * kin f f) * nr ip g := by
  have w := Weight.inv_norm_sq hC
  --> w : Weight fun x => (‖x.1 - C x.2‖ ^ 2)⁻¹
  have a := slice_le h w 4 fun y u hu => by simpa only [one_div] using hardy hu (C y)
  --> a : pot (fun x => (‖x.1 - C x.2‖ ^ 2)⁻¹) f f ≤ 4 * kx f f
  have b := cauchy_schwarz (μ := volume) ((Weight₂.inv_norm hC).mul_rapid h.rapid).memLp (g := g) hg.memLp
  --> b : (∫ (x : Space × Space), ‖x.1 - C x.2‖⁻¹ * f x * g x) ^ 2 ≤ (∫ (x : Space × Space), (‖x.1 - C x.2‖⁻¹ * f x) ^ 2) * ∫ (x : Space × Space), g x ^ 2
  rw [nr, ← sqrt_mul (by linarith [kin0 f])]; apply abs_le_sqrt
  --> ⊢ pot (fun p => ‖p.1 - C p.2‖⁻¹) f g ^ 2 ≤ 8 * kin f f * ip g g
  simp only [mul_pow, inv_pow, mul_assoc] at b
  --> b : (∫ (x : Space × Space), ‖x.1 - C x.2‖⁻¹ * (f x * g x)) ^ 2 ≤ (∫ (x : Space × Space), (‖x.1 - C x.2‖ ^ 2)⁻¹ * f x ^ 2) * ∫ (x : Space × Space), g x ^ 2
  refine b.trans ?_; simp only [pot, sq] at a ⊢
  --> a : ∫ (p : Space × Space), (‖p.1 - C p.2‖ * ‖p.1 - C p.2‖)⁻¹ * (f p * f p) ≤ 4 * kx f f
  --> ⊢ (∫ (x : Space × Space), (‖x.1 - C x.2‖ * ‖x.1 - C x.2‖)⁻¹ * (f x * f x)) * ∫ (x : Space × Space), g x * g x ≤ 8 * kin f f * ip g g
  exact mul_le_mul_of_nonneg_right (by unfold kin; linarith [ky0 f]) (ip0 g)

def mir : Space ≃ₗᵢ[ℝ] Space := LinearIsometryEquiv.piLpCongrRight 2 fun k => if k = 0 then .neg ℝ else .refl ℝ ℝ
@[simp] lemma mir_ap (x : Space) (k) : mir x k = if k = 0 then -x k else x k := by
  simp only [mir, LinearIsometryEquiv.piLpCongrRight_apply]; split_ifs <;> rfl
@[simp] lemma mir_mir (x) : mir (mir x) = x := by ext k; simp only [mir_ap]; split_ifs <;> simp
lemma imir (f : F3) : ∫ x, f (mir x) = ∫ x, f x := mir.measurePreserving.integral_comp mir.toHomeomorph.measurableEmbedding f
def mirL : EE ≃L[ℝ] EE := mir.toContinuousLinearEquiv.prodCongr mir.toContinuousLinearEquiv
def swL : EE ≃L[ℝ] EE := .prodComm ℝ _ _
def Mi (f : F6) : F6 := fun p => f (mir p.1, mir p.2)
def Sw (f : F6) : F6 := fun p => f (p.2, p.1)
lemma imir6 (f : F6) : ∫ p : EE, f (mir p.1, mir p.2) = ∫ p, f p :=
  (mir.measurePreserving.prod mir.measurePreserving).integral_comp mirL.toHomeomorph.measurableEmbedding f
@[simp] lemma MiMi (f) : Mi (Mi f) = f := by ext; /-> x✝ : Space × Space  ⊢ Mi (Mi f) x✝ = f x✝ -/ simp [Mi]
@[simp] lemma SwSw (f) : Sw (Sw f) = f := rfl
lemma pd_L (L : EE ≃L[ℝ] EE) (f : F6) (v p) : pd v (f ∘ L) p = pd (L v) f (L p) := by
  simp [pd, L.comp_right_fderiv]
@[fun_prop] lemma Mi_t {f} (h : Trial f) : Trial (Mi f) := h.comp (.equiv mirL)
@[fun_prop] lemma Sw_t {f} (h : Trial f) : Trial (Sw f) := h.comp (.equiv swL)
lemma Mi_T {f} (h : Test f) : Test (Mi f) := h.comp (.equiv mirL) mirL.contDiff
lemma Sw_T {f} (h : Test f) : Test (Sw f) := h.comp (.equiv swL) swL.contDiff
def Inv (B : F6 → F6 → ℝ) := (∀ f g, B (Sw f) (Sw g) = B f g) ∧ ∀ f g, B (Mi f) (Mi g) = B f g
lemma ipI : Inv ip := ⟨fun f g => iswap fun p => f p * g p, fun f g => imir6 fun p => f p * g p⟩
lemma dd_Sw (a b f g) : dd (a, b) (Sw f) (Sw g) = dd (b, a) f g := by
  rw [dd, dd, ← ipI.1 (pd _ f)]; /-> ⊢ ip (pd (a, b) (Sw f)) (pd (a, b) (Sw g)) = ip (Sw (pd (b, a) f)) (Sw (pd (b, a) g)) -/ congr 1 <;> ext p <;> exact pd_L swL _ _ _
lemma dd_Mi (a b f g) : dd (a, b) (Mi f) (Mi g) = dd (mir a, mir b) f g := by
  rw [dd, dd, ← ipI.2 (pd _ f)]; /-> ⊢ ip (pd (a, b) (Mi f)) (pd (a, b) (Mi g)) = ip (Mi (pd (mir a, mir b) f)) (Mi (pd (mir a, mir b) g)) -/ congr 1 <;> ext p <;> exact pd_L mirL _ _ _
lemma kinI : Inv kin := by
  refine ⟨fun f g => by simp only [kin, kx, ky, dd_Sw, add_comm], fun f g => ?_⟩
  --> f g : Space × Space → ℝ  ⊢ kin (Mi f) (Mi g) = kin f g
  have n (v : EE) : dd (-v) f g = dd v f g := by simp [dd, ip, pd]
  have m (k) : mir (unit k) = if k = 0 then -unit k else unit k := by
    ext j; /-> j : Fin 3  ⊢ (mir (unit k)).ofLp j = (if k = 0 then -unit k else unit k).ofLp j -/ fin_cases k <;> fin_cases j <;> simp [QM.unit]
  simp only [kin, kx, ky, dd_Mi, m, map_zero]
  --> ⊢ (∑ x, dd (if x = 0 then -unit x else unit x, 0) f g + ∑ x, dd (0, if x = 0 then -unit x else unit x) f g) / 2 = (∑ k, dd (unit k, 0) f g + ∑ k, dd (0, unit k) f g) / 2
  congr 2 <;> refine sum_congr rfl fun k _ => ?_ <;> split_ifs <;> first | rfl | (rw [← n]; simp; done)
lemma KKI {V : F3} (h : ∀ x, V (mir x) = V x) (s c) : Inv (KK V s c) := by
  refine ⟨fun f g => ?_, fun f g => ?_⟩ <;> simp only [KK, kinI.1, kinI.2, ipI.1, ipI.2] <;> congr 2 <;> unfold pot
  --> f g : Space × Space → ℝ
  --> ⊢ ∫ (p : Space × Space), VV V p * (Sw f p * Sw g p) = ∫ (p : Space × Space), VV V p * (f p * g p)
  · rw [← iswap]; congr 1; ext p; /-> p : Space × Space  ⊢ VV V (p.2, p.1) * (Sw f (p.2, p.1) * Sw g (p.2, p.1)) = VV V p * (f p * g p) -/ simp [VV, WW, Sw, norm_sub_rev, add_comm]
  --> f g : Space × Space → ℝ
  --> ⊢ ∫ (p : Space × Space), VV V p * (Mi f p * Mi g p) = ∫ (p : Space × Space), VV V p * (f p * g p)
  · rw [← imir6]; congr 1; ext p; /-> p : Space × Space  ⊢ VV V (mir p.1, mir p.2) * (Mi f (mir p.1, mir p.2) * Mi g (mir p.1, mir p.2)) = VV V p * (f p * g p) -/ simp only [VV, WW, Mi, h, ← map_sub, mir.norm_map, mir_mir]
def Sy (f : F6) : F6 := fun p => 4⁻¹ * (f p + Sw f p + Mi f p + Mi (Sw f) p)
@[fun_prop] lemma Sy_t {f} (h : Trial f) : Trial (Sy f) := by unfold Sy; /-> ⊢ Trial fun p => 4⁻¹ * (f p + Sw f p + Mi f p + Mi (Sw f) p) -/ fun_prop
lemma Sy_T {f} (h : Test f) : Test (Sy f) := (((h.add (Sw_T h)).add (Mi_T h)).add (Mi_T (Sw_T h))).const_mul _
lemma SwSy (f) : Sw (Sy f) = Sy f := by ext; simp only [Sy, Sw, Mi]; /-> x✝ : Space × Space  ⊢ 4⁻¹ * (f (x✝.2, x✝.1) + f (x✝.1, x✝.2) + f (mir x✝.2, mir x✝.1) + f (mir x✝.1, mir x✝.2)) = 4⁻¹ * (f x✝ + f (x✝.2, x✝.1) + f (mir x✝.1, mir x✝.2) + f (mir x✝.2, mir x✝.1)) -/ ring
lemma MiSy (f) : Mi (Sy f) = Sy f := by ext; simp only [Sy, Sw, Mi, mir_mir]; /-> x✝ : Space × Space  ⊢ 4⁻¹ * (f (mir x✝.1, mir x✝.2) + f (mir x✝.2, mir x✝.1) + f (x✝.1, x✝.2) + f (x✝.2, x✝.1)) = 4⁻¹ * (f x✝ + f (x✝.2, x✝.1) + f (mir x✝.1, mir x✝.2) + f (mir x✝.2, mir x✝.1)) -/ ring
lemma SySy (f) : Sy (Sy f) = Sy f := by ext; rw [Sy, SwSy, MiSy]; /-> x✝ : Space × Space  ⊢ 4⁻¹ * (Sy f x✝ + Sy f x✝ + Sy f x✝ + Sy f x✝) = Sy f x✝ -/ ring
lemma Sy_sum {ι : Type*} (s : Finset ι) (f : ι → F6) : Sy (fun p => ∑ i ∈ s, f i p) = fun p => ∑ i ∈ s, Sy (f i) p := by
  ext; /-> x✝ : Space × Space  ⊢ Sy (fun p => ∑ i ∈ s, f i p) x✝ = ∑ i ∈ s, Sy (f i) x✝ -/ simp only [Sy, Sw, Mi, ← sum_add_distrib, mul_sum]
lemma Bil.sy {B} (b : Bil B) {f g} (hf : Trial f) (hg : Trial g) :
    B f (Sy g) = 4⁻¹ * (B f g + B f (Sw g) + B f (Mi g) + B f (Mi (Sw g))) := by
  unfold Sy; /-> ⊢ (B f fun p => 4⁻¹ * (g p + Sw g p + Mi g p + Mi (Sw g) p)) = … -/ simp (disch := fp) only [b.mul', b.add']
lemma Bil.adj {B} (b : Bil B) (i : Inv B) {f g} (hf : Trial f) (hg : Trial g) : B f (Sy g) = B (Sy f) g := by
  rw [b.comm _ g, b.sy hf hg, b.sy hg hf, ← i.1 f (Sw g), ← i.2 f (Mi g), ← i.2 f (Mi (Sw g)), ← i.1 _ (Mi (Mi (Sw g)))]
  --> ⊢ 4⁻¹ * (B f g + B (Sw f) (Sw (Sw g)) + B (Mi f) (Mi (Mi g)) + B (Sw (Mi f)) (Sw (Mi (Mi (Sw g))))) = 4⁻¹ * (B g f + B g (Sw f) + B g (Mi f) + B g (Mi (Sw f)))
  simp only [MiMi, SwSw, b.comm g]; /-> ⊢ 4⁻¹ * (B f g + B (Sw f) g + B (Mi f) g + B (Sw (Mi f)) g) = 4⁻¹ * (B f g + B (Sw f) g + B (Mi f) g + B (Mi (Sw f)) g) -/ rfl
lemma Bil.sysy {B} (b : Bil B) (i : Inv B) {f g} (hf : Trial f) (hg : Trial g) : B (Sy f) (Sy g) = B f (Sy g) := by
  rw [← b.adj i hf (Sy_t hg), SySy]
lemma Bil.sy_le {B} (b : Bil B) (i : Inv B) (p : ∀ f, 0 ≤ B f f) {f} (hf : Trial f) : B (Sy f) (Sy f) ≤ B f f := by
  have := p fun x => f x + (-1) * Sy f x
  --> this : 0 ≤ B (fun x => f x + -1 * Sy f x) fun x => f x + -1 * Sy f x
  rw [b.sq hf (Sy_t hf)] at this; /-> this : 0 ≤ B f f + 2 * -1 * B f (Sy f) + (-1) ^ 2 * B (Sy f) (Sy f) -/ linarith [b.sysy i hf hf]
end MU
end
end

-- Module B
section
set_option maxHeartbeats 1000000
noncomputable section
namespace MU
open QM Real Finset Filter Topology
/-! Finite rank kernels, the Perron-Frobenius argument, and the link to the Müller functional. -/
def dg {n} (a : Fin n → ℝ) (φ : Fin n → F3) : F6 := fun p => ∑ i, a i * ts (φ i) (φ i) p
inductive FR : F6 → Prop
  | one {f} : Test f → FR (ts f f)
  | mul (c : ℝ) {f} : FR f → FR fun p => c * f p
  | add {f g} : FR f → FR g → FR fun p => f p + g p
lemma FR.test {f} (h : FR f) : Test f := by induction h <;> fun_prop
lemma FR.sw {f} (h : FR f) (x y) : f (x, y) = f (y, x) := by induction h <;> simp only [ts, mul_comm, *]
lemma FR.zero : FR fun _ => 0 := by simpa using (FR.one Test.zero).mul 0
lemma FR.sum {ι : Type*} (s : Finset ι) (f : ι → F6) (h : ∀ i, FR (f i)) : FR fun p => ∑ i ∈ s, f i p :=  by
  induction s using Finset.cons_induction with
  --> ⊢ FR fun p => ∑ i ∈ ∅, f i p
  | empty => exact .zero
  --> a : ι;  ha : a ∉ s;  ih : FR fun p => ∑ i ∈ s, f i p  ⊢ FR fun p => ∑ i ∈ cons a s ha, f i p
  | cons a s ha ih => simp only [sum_cons]; /-> ⊢ FR fun p => f a p + ∑ i ∈ s, f i p -/ exact (h a).add ih
def ON {n} (φ : Fin n → F3) := (∀ i, Test (φ i)) ∧ ∀ i j, ip (φ i) (φ j) = if i = j then 1 else 0
lemma ON.fr {n} {φ : Fin n → F3} (h : ON φ) (a) : FR (dg a φ) := .sum _ _ fun i => (FR.one (h.1 i)).mul _
lemma ON.co {n} {φ : Fin n → F3} (h : ON φ) (c : Fin n → ℝ) (j) : ip (fun x => ∑ i, c i * φ i x) (φ j) = c j := by
  have := h.1
  --> this : ∀ (i : Fin n), Test (φ i)
  rw [ipF.sum _ _ (by fp) (by fp)]; /-> ⊢ ∑ i, ip (fun x => c i * φ i x) (φ j) = c j -/ simp [ipF.mul, h.2]
lemma ON.co2 {n} {φ : Fin n → F3} (h : ON φ) (c d : Fin n → ℝ) : ip (fun x => ∑ i, c i * φ i x) (fun x => ∑ i, d i * φ i x) = ∑ i, d i * c i := by
  have := h.1
  --> this : ∀ (i : Fin n), Test (φ i)
  rw [ipF.sum' _ _ (by fp) (by fp)]; /-> ⊢ (∑ i, ip (fun x => ∑ i, c i * φ i x) fun x => d i * φ i x) = ∑ i, d i * c i -/ simp only [ipF.mul', h.co]
lemma gs (l : List F3) (h : ∀ f ∈ l, Test f) : ∃ (n : ℕ) (φ : Fin n → F3), ON φ ∧ ∀ f ∈ l, ∃ c : Fin n → ℝ, ∀ x, f x = ∑ i, c i * φ i x := by
  induction l with
  --> h : ∀ f ∈ [], Test f  ⊢ ∃ n φ, ON φ ∧ ∀ f ∈ [], ∃ c, ∀ (x : Space), f x = ∑ i, c i * φ i x
  | nil => exact ⟨0, fun _ _ => 0, ⟨by simp, by simp⟩, by simp⟩
  | cons f l ih =>
    --> f : Space → ℝ
    --> ih : (∀ f ∈ l, Test f) → ∃ n φ, ON φ ∧ ∀ f ∈ l, ∃ c, ∀ (x : Space), f x = ∑ i, c i * φ i x
    --> h : ∀ f_1 ∈ f :: l, Test f_1
    --> ⊢ ∃ n φ, ON φ ∧ ∀ f_1 ∈ f :: l, ∃ c, ∀ (x : Space), f_1 x = ∑ i, c i * φ i x
    simp only [List.forall_mem_cons] at h ⊢
    --> h : Test f ∧ ∀ x ∈ l, Test x
    --> ⊢ ∃ n φ, ON φ ∧ (∃ c, ∀ (x : Space), f x = ∑ i, c i * φ i x) ∧ ∀ x ∈ l, ∃ c, ∀ (x_1 : Space), x x_1 = ∑ i, c i * φ i x_1
    obtain ⟨n, φ, o, H⟩ := ih h.2
    --> n : ℕ;  φ : Fin n → Space → ℝ;  o : ON φ;  H : ∀ f ∈ l, ∃ c, ∀ (x : Space), f x = ∑ i, c i * φ i x
    have t := o.1; have hf := h.1
    --> t : ∀ (i : Fin n), Test (φ i);  hf : Test f
    set g : F3 := fun x => f x - ∑ i, ip f (φ i) * φ i x with hg
    have tg : Test g := by fp
    have og (j) : ip g (φ j) = 0 := by rw [hg, ipF.sub (by fp) (by fp) (by fp), o.co, sub_self]
    by_cases z : nr ip g = 0
    --> z : nr ip g = 0
    · refine ⟨n, φ, o, ⟨fun i => ip f (φ i), fun x => ?_⟩, H⟩
      --> x : Space  ⊢ f x = ∑ i, (fun i => ip f (φ i)) i * φ i x
      by_contra c
      --> c : ¬f x = ∑ i, (fun i => ip f (φ i)) i * φ i x  ⊢ False
      have tt : Test fun x => g x * g x := tg.mul_smooth tg.smooth
      exact (sqrt_pos.2 (tt.continuous.integral_pos_of_hasCompactSupport_nonneg_nonzero (μ := volume) (x := x) tt.compact
        (fun _ => mul_self_nonneg _) (mul_self_ne_zero.2 (sub_ne_zero.2 c)))).ne' z
    --> z : ¬nr ip g = 0
    · refine ⟨n+1, Fin.cons (fun x => (nr ip g)⁻¹ * g x) φ, ⟨Fin.cases (tg.const_mul _) t, ?_⟩,
        ⟨Fin.cons (nr ip g) fun i => ip f (φ i), fun x => ?_⟩, fun k hk => ?_⟩
      --> ⊢ ∀ (i j : Fin (n + 1)), ip (Fin.cons (fun x => (nr ip g)⁻¹ * g x) φ i) (Fin.cons (fun x => (nr ip g)⁻¹ * g x) φ j) = if i = j then 1 else 0
      · refine Fin.cases (Fin.cases ?_ fun j => ?_) fun i => Fin.cases ?_ fun j => ?_
        --> ⊢ ip (Fin.cons (fun x => (nr ip g)⁻¹ * g x) φ 0) (Fin.cons (fun x => (nr ip g)⁻¹ * g x) φ 0) = if 0 = 0 then 1 else 0
        · simp [ipF.mul, ipF.mul', ← ipF.nsq tg.rapid]; /-> ⊢ (nr ip g)⁻¹ * ((nr ip g)⁻¹ * nr ip g ^ 2) = 1 -/ field_simp
        --> j : Fin n
        --> ⊢ ip (Fin.cons (fun x => (nr ip g)⁻¹ * g x) φ 0) (Fin.cons (fun x => (nr ip g)⁻¹ * g x) φ j.succ) = if 0 = j.succ then 1 else 0
        · simp [ipF.mul, og, (Fin.succ_ne_zero j).symm]
        --> i : Fin n
        --> ⊢ ip (Fin.cons (fun x => (nr ip g)⁻¹ * g x) φ i.succ) (Fin.cons (fun x => (nr ip g)⁻¹ * g x) φ 0) = if i.succ = 0 then 1 else 0
        · simp [ipF.mul', ipF.comm _ g, og]
        --> i j : Fin n
        --> ⊢ ip (Fin.cons (fun x => (nr ip g)⁻¹ * g x) φ i.succ) (Fin.cons (fun x => (nr ip g)⁻¹ * g x) φ j.succ) = if i.succ = j.succ then 1 else 0
        · simp [o.2]
      --> x : Space
      --> ⊢ f x = ∑ i, Fin.cons (nr ip g) (fun i => ip f (φ i)) i * Fin.cons (fun x => (nr ip g)⁻¹ * g x) φ i x
      · simp only [Fin.sum_univ_succ, Fin.cons_zero, Fin.cons_succ, mul_inv_cancel_left₀ z]; /-> ⊢ f x = g x + ∑ x_1, ip f (φ x_1) * φ x_1 x -/ simp [g]
      --> k : Space → ℝ;  hk : k ∈ l
      --> ⊢ ∃ c, ∀ (x : Space), k x = ∑ i, c i * Fin.cons (fun x => (nr ip g)⁻¹ * g x) φ i x
      · obtain ⟨c, hc⟩ := H k hk; /-> c : Fin n → ℝ;  hc : ∀ (x : Space), k x = ∑ i, c i * φ i x -/ exact ⟨Fin.cons 0 c, by simpa [Fin.sum_univ_succ] using hc⟩
lemma FR.diag {f} (h : FR f) : ∃ (n : ℕ) (a : Fin n → ℝ) (φ : Fin n → F3), ON φ ∧ f = dg a φ := by
  obtain ⟨l, hl, H⟩ : ∃ l : List F3, (∀ f ∈ l, Test f) ∧ ∀ n (φ : Fin n → F3), (∀ f ∈ l, ∃ c : Fin n → ℝ, ∀ x, f x = ∑ i, c i * φ i x) →
      ∃ M : Fin n → Fin n → ℝ, (∀ i j, M i j = M j i) ∧ ∀ p, f p = ∑ i, ∑ j, M i j * (φ i p.1 * φ j p.2) := by
    induction h with
    | @one f h =>
      --> f : Space → ℝ;  h : Test f
      --> ⊢ ∃ l, (∀ f ∈ l, Test f) ∧ ∀ (n : ℕ) (φ : Fin n → Space → ℝ), … → ∃ M, (∀ (i j : Fin n), M i j = M j i) ∧ ∀ (p : Space × Space), ts f f p = …
      refine ⟨[f], by simpa, fun n φ H => ?_⟩
      --> n : ℕ;  φ : Fin n → Space → ℝ;  H : ∀ f_1 ∈ [f], ∃ c, ∀ (x : Space), f_1 x = ∑ i, c i * φ i x
      obtain ⟨c, hc⟩ := H f (by simp)
      --> c : Fin n → ℝ;  hc : ∀ (x : Space), f x = ∑ i, c i * φ i x
      exact ⟨fun i j => c i * c j, fun _ _ => mul_comm _ _, fun p => by simp only [ts, hc, sum_mul_sum]; congr! 2; /-> p : Space × Space;  x✝¹ : Fin n;  a✝¹ : x✝¹ ∈ univ;  x✝ : Fin n;  a✝ : x✝ ∈ univ  ⊢ c x✝¹ * φ x✝¹ p.1 * (c x✝ * φ x✝ p.2) = c x✝¹ * c x✝ * (φ x✝¹ p.1 * φ x✝ p.2) -/ ring⟩
    | mul c _ ih =>
      --> c : ℝ;  a✝ : FR f✝
      --> ih : ∃ l, (∀ f ∈ l, Test f) ∧ ∀ (n : ℕ) (φ : Fin n → Space → ℝ), (∀ f ∈ l, ∃ c, ∀ (x : Space), f x = ∑ i, c i * φ i x) → ∃ M, (∀ (i j : Fin n), M i j = M j i) ∧ ∀ (p : Space × Space), f✝ p = ∑ i, ∑ j, M i j * (φ i p.1 * φ j p.2)
      --> ⊢ ∃ l, (∀ f ∈ l, Test f) ∧ ∀ (n : ℕ) (φ : Fin n → Space → ℝ), … → ∃ M, (∀ (i j : Fin n), M i j = M j i) ∧ ∀ (p : Space × Space), (fun p => c * f✝ p) p = …
      obtain ⟨l, a, b⟩ := ih
      --> l : List (Space → ℝ);  a : ∀ f ∈ l, Test f
      --> b : ∀ (n : ℕ) (φ : Fin n → Space → ℝ), (∀ f ∈ l, ∃ c, ∀ (x : Space), f x = ∑ i, c i * φ i x) → ∃ M, (∀ (i j : Fin n), M i j = M j i) ∧ ∀ (p : Space × Space), f✝ p = ∑ i, ∑ j, M i j * (φ i p.1 * φ j p.2)
      refine ⟨l, a, fun n φ H => ?_⟩
      --> n : ℕ;  φ : Fin n → Space → ℝ;  H : ∀ f ∈ l, ∃ c, ∀ (x : Space), f x = ∑ i, c i * φ i x
      obtain ⟨M, s, e⟩ := b n φ H
      --> M : Fin n → Fin n → ℝ;  s : ∀ (i j : Fin n), M i j = M j i
      --> e : ∀ (p : Space × Space), f✝ p = ∑ i, ∑ j, M i j * (φ i p.1 * φ j p.2)
      exact ⟨fun i j => c * M i j, fun i j => by simp only [s i j], by simp [e, mul_sum, mul_assoc]⟩
    | add _ _ ih ih' =>
      --> a✝¹ : FR f✝;  a✝ : FR g✝
      --> ih : ∃ l, (∀ f ∈ l, Test f) ∧ ∀ (n : ℕ) (φ : Fin n → Space → ℝ), (∀ f ∈ l, ∃ c, ∀ (x : Space), f x = ∑ i, c i * φ i x) → ∃ M, (∀ (i j : Fin n), M i j = M j i) ∧ ∀ (p : Space × Space), f✝ p = ∑ i, ∑ j, M i j * (φ i p.1 * φ j p.2)
      --> ih' : ∃ l, (∀ f ∈ l, Test f) ∧ ∀ (n : ℕ) (φ : Fin n → Space → ℝ), (∀ f ∈ l, ∃ c, ∀ (x : Space), f x = ∑ i, c i * φ i x) → ∃ M, (∀ (i j : Fin n), M i j = M j i) ∧ ∀ (p : Space × Space), g✝ p = ∑ i, ∑ j, M i j * (φ i p.1 * φ j p.2)
      --> ⊢ ∃ l, (∀ f ∈ l, Test f) ∧ ∀ (n : ℕ) (φ : Fin n → Space → ℝ), … → ∃ M, (∀ (i j : Fin n), M i j = M j i) ∧ ∀ (p : Space × Space), (fun p => f✝ p + g✝ p) p = …
      obtain ⟨l, a, b⟩ := ih; obtain ⟨l', a', b'⟩ := ih'
      --> l : List (Space → ℝ);  a : ∀ f ∈ l, Test f
      --> b : ∀ (n : ℕ) (φ : Fin n → Space → ℝ), (∀ f ∈ l, ∃ c, ∀ (x : Space), f x = ∑ i, c i * φ i x) → ∃ M, (∀ (i j : Fin n), M i j = M j i) ∧ ∀ (p : Space × Space), f✝ p = ∑ i, ∑ j, M i j * (φ i p.1 * φ j p.2)
      --> l' : List (Space → ℝ);  a' : ∀ f ∈ l', Test f
      --> b' : ∀ (n : ℕ) (φ : Fin n → Space → ℝ), (∀ f ∈ l', ∃ c, ∀ (x : Space), f x = ∑ i, c i * φ i x) → ∃ M, (∀ (i j : Fin n), M i j = M j i) ∧ ∀ (p : Space × Space), g✝ p = ∑ i, ∑ j, M i j * (φ i p.1 * φ j p.2)
      refine ⟨l ++ l', List.forall_mem_append.2 ⟨a, a'⟩, fun n φ H => ?_⟩
      --> n : ℕ;  φ : Fin n → Space → ℝ;  H : ∀ f ∈ l ++ l', ∃ c, ∀ (x : Space), f x = ∑ i, c i * φ i x
      rw [List.forall_mem_append] at H
      --> H : (∀ x ∈ l, ∃ c, ∀ (x_2 : Space), x x_2 = ∑ i, c i * φ i x_2) ∧ ∀ x ∈ l', ∃ c, ∀ (x_2 : Space), x x_2 = ∑ i, c i * φ i x_2
      obtain ⟨M, s, e⟩ := b n φ H.1; obtain ⟨M', s', e'⟩ := b' n φ H.2
      --> M : Fin n → Fin n → ℝ;  s : ∀ (i j : Fin n), M i j = M j i
      --> e : ∀ (p : Space × Space), f✝ p = ∑ i, ∑ j, M i j * (φ i p.1 * φ j p.2);  M' : Fin n → Fin n → ℝ
      --> s' : ∀ (i j : Fin n), M' i j = M' j i
      --> e' : ∀ (p : Space × Space), g✝ p = ∑ i, ∑ j, M' i j * (φ i p.1 * φ j p.2)
      exact ⟨fun i j => M i j + M' i j, fun i j => by simp only [s i j, s' i j], by simp [e, e', add_mul, sum_add_distrib]⟩
  obtain ⟨n, φ, o, k⟩ := gs l hl
  --> n : ℕ;  φ : Fin n → Space → ℝ;  o : ON φ;  k : ∀ f ∈ l, ∃ c, ∀ (x : Space), f x = ∑ i, c i * φ i x
  obtain ⟨M, s, e⟩ := H n φ k
  --> M : Fin n → Fin n → ℝ;  s : ∀ (i j : Fin n), M i j = M j i
  --> e : ∀ (p : Space × Space), f p = ∑ i, ∑ j, M i j * (φ i p.1 * φ j p.2)
  have hM : (Matrix.of M).IsHermitian := by ext i j; /-> i j : Fin n  ⊢ (Matrix.of M).conjTranspose i j = Matrix.of M i j -/ simp [s i j]
  have t := o.1
  --> t : ∀ (i : Fin n), Test (φ i)
  have sp (i j) : M i j = ∑ k, hM.eigenvectorBasis k i * hM.eigenvalues k * hM.eigenvectorBasis k j := by
    have := congrFun₂ hM.spectral_theorem i j
    --> this : Matrix.of M i j = ((Unitary.conjStarAlgAut ℝ (Matrix (Fin n) (Fin n) ℝ)) hM.eigenvectorUnitary) (Matrix.diagonal (RCLike.ofReal ∘ hM.eigenvalues)) i j
    rw [Unitary.conjStarAlgAut_apply, Matrix.mul_apply] at this
    --> this : Matrix.of M i j = ∑ j_1, (↑hM.eigenvectorUnitary * Matrix.diagonal (RCLike.ofReal ∘ hM.eigenvalues)) i j_1 * star (↑hM.eigenvectorUnitary) j_1 j
    simpa using this
  refine ⟨n, hM.eigenvalues, fun k x => ∑ i, hM.eigenvectorBasis k i * φ i x, ⟨by fp, fun i j => ?_⟩, funext fun p => ?_⟩
  --> i j : Fin n
  --> ⊢ ip ((fun k x => ∑ i, (hM.eigenvectorBasis k).ofLp i * φ i x) i) ((fun k x => ∑ i, (hM.eigenvectorBasis k).ofLp i * φ i x) j) = if i = j then 1 else 0
  · rw [o.co2, ← orthonormal_iff_ite.1 hM.eigenvectorBasis.orthonormal i j]; /-> ⊢ ∑ i_1, (hM.eigenvectorBasis j).ofLp i_1 * (hM.eigenvectorBasis i).ofLp i_1 = inner ℝ (hM.eigenvectorBasis i) (hM.eigenvectorBasis j) -/ simp [PiLp.inner_apply]
  --> p : Space × Space
  --> ⊢ f p = dg hM.eigenvalues (fun k x => ∑ i, (hM.eigenvectorBasis k).ofLp i * φ i x) p
  · simp only [e, dg, ts, sum_mul_sum]; simp only [sp, sum_mul, mul_sum]
    --> ⊢ ∑ x, ∑ x_1, ∑ i, (hM.eigenvectorBasis i).ofLp x * hM.eigenvalues i * (hM.eigenvectorBasis i).ofLp x_1 * (φ x p.1 * φ x_1 p.2) = ∑ x, ∑ x_1, ∑ i, hM.eigenvalues x * ((hM.eigenvectorBasis x).ofLp x_1 * φ x_1 p.1 * ((hM.eigenvectorBasis x).ofLp i * φ i p.2))
    rw [sum_comm_cycle]; congr! 3; /-> x✝² : Fin n;  a✝² : x✝² ∈ univ;  x✝¹ : Fin n;  a✝¹ : x✝¹ ∈ univ;  x✝ : Fin n;  a✝ : x✝ ∈ univ  ⊢ (hM.eigenvectorBasis x✝²).ofLp x✝¹ * hM.eigenvalues x✝² * (hM.eigenvectorBasis x✝²).ofLp x✝ * (φ x✝¹ p.1 * φ x✝ p.2) = hM.eigenvalues x✝² * ((hM.eigenvectorBasis x✝²).ofLp x✝¹ * φ x✝¹ p.1 * ((hM.eigenvectorBasis x✝²).ofLp x✝ * φ x✝ p.2)) -/ ring
def Cl (f : F6) := ∃ F, Approximates F f ∧ ∀ n, FR (F n)
lemma Cl.trial {f} (h : Cl f) : Trial f := h.choose_spec.1.trial
lemma FR.cl {f} (h : FR f) : Cl f := ⟨_, h.test.approximates, fun _ => h⟩
lemma Cl.add {f g} : Cl f → Cl g → Cl fun p => f p + g p := fun ⟨_, a, b⟩ ⟨_, c, d⟩ => ⟨_, a.add c, fun n => (b n).add (d n)⟩
lemma Cl.mul {f} (c : ℝ) : Cl f → Cl fun p => c * f p := fun ⟨_, a, b⟩ => ⟨_, a.const_mul c, fun n => (b n).mul c⟩
lemma Cl.sum {ι : Type*} (s : Finset ι) (f : ι → F6) (h : ∀ i, Cl (f i)) : Cl fun p => ∑ i ∈ s, f i p :=  by
  induction s using Finset.cons_induction with
  --> ⊢ Cl fun p => ∑ i ∈ ∅, f i p
  | empty => exact FR.zero.cl
  --> a : ι;  ha : a ∉ s;  ih : Cl fun p => ∑ i ∈ s, f i p  ⊢ Cl fun p => ∑ i ∈ cons a s ha, f i p
  | cons a s ha ih => simp only [sum_cons]; /-> ⊢ Cl fun p => f a p + ∑ i ∈ s, f i p -/ exact (h a).add ih
lemma Bil.ext {B} (b : Bil B) (h : ∀ f, FR f → 0 ≤ B f f) {f} : Cl f → 0 ≤ B f f :=
  fun ⟨_, a, c⟩ => ge_of_tendsto' (b.lim a a) fun n => h _ (c n)
lemma Cl.sw {f} : Cl f → ∀ {u v}, Rapid u → Rapid v → ip f (ts u v) = ip f (ts v u) := by
  rintro ⟨F, a, b⟩ u v hu hv
  --> F : ℕ → Space × Space → ℝ;  a : Approximates F f;  b : ∀ (n : ℕ), FR (F n);  u v : Space → ℝ
  --> hu : Rapid u;  hv : Rapid v
  refine tendsto_nhds_unique ((tip a.value (ts_r hu hv).converges).congr fun n => ?_) (tip a.value (ts_r hv hu).converges)
  --> n : ℕ  ⊢ ip (F n) (ts u v) = ip (F n) (ts v u)
  rw [← ipI.1]; congr 1 <;> ext p
  --> p : Space × Space  ⊢ Sw (F n) p = F n p
  exacts [(b n).sw _ _, mul_comm _ _]
lemma FR.Sw {f} (h : FR f) : Sw f = f := funext fun _ => h.sw _ _
lemma FR.kin {f} (h : FR f) : kin f f = kx f f := by
  have : ky f f = kx (MU.Sw f) (MU.Sw f) := by simp only [kx, ky, dd_Sw]
  rw [MU.kin, this, h.Sw]; /-> ⊢ (kx f f + kx f f) / 2 = kx f f -/ ring
lemma pot_rho {V f} (hV : Weight V) (h : Trial f) (s : Sw f = f) : pot (VV V) f f = (∫ x, V x * rho f x) - pot WW f f := by
  have : pot (fun p => V p.1) f f = pot (fun p => V p.2) (Sw f) (Sw f) := (iswap _).symm
  rw [potV hV h h, this, s]; simp only [rho, mul_left_comm _ (2:ℝ), integral_const_mul]
  --> ⊢ pot (fun p => V p.2) f f + pot (fun p => V p.2) f f - pot WW f f = (2 * ∫ (a : Space), V a * mg (fun p => f p * f p) a) - pot WW f f
  rw [mg_i (by fp) hV, two_mul]; /-> ⊢ … = ((∫ (p : Space × Space), V p.2 * (f p * f p)) + ∫ (p : Space × Space), V p.2 * (f p * f p)) - pot WW f f -/ rfl
section
variable {n : ℕ} {φ : Fin n → F3} (o : ON φ) (a : Fin n → ℝ)
include o
lemma ON.lin {g} (h : Rapid g) : ip (dg a φ) g = ∑ i, a i * ip (ts (φ i) (φ i)) g := by
  have := o.1; unfold dg; rw [ipF.sum _ _ (by fp) h]; /-> this : ∀ (i : Fin n), Test (φ i)  ⊢ ∑ i, ip (fun p => a i * ts (φ i) (φ i) p) g = ∑ i, a i * ip (ts (φ i) (φ i)) g -/ simp only [ipF.mul]
lemma ON.bil {B} (b : Bil B) : B (dg a φ) (dg a φ) = ∑ i, ∑ j, a i * a j * B (ts (φ i) (φ i)) (ts (φ j) (φ j)) := by
  have := o.1; unfold dg; rw [b.sum _ _ (by fp) (by fp)]; congr! 1 with i
  --> this : ∀ (i : Fin n), Test (φ i);  i : Fin n;  a✝ : i ∈ univ
  --> ⊢ (B (fun p => a i * ts (φ i) (φ i) p) fun p => ∑ i, a i * ts (φ i) (φ i) p) = …
  rw [b.sum' _ _ (by fp) (by fp)]; simp only [b.mul, b.mul']; congr! 1; /-> a✝ : x✝ ∈ univ  ⊢ a i * (a x✝ * B (ts (φ i) (φ i)) (ts (φ x✝) (φ x✝))) = a i * a x✝ * B (ts (φ i) (φ i)) (ts (φ x✝) (φ x✝)) -/ ring
lemma ON.nm : ip (dg a φ) (dg a φ) = ∑ i, a i ^ 2 := by simp [o.bil a ipB, ip_ts, o.2, sq]
lemma ON.kin : kin (dg a φ) (dg a φ) = ∑ i, a i ^ 2 * ∫ x, gradSq (φ i) x := by
  have t := o.1
  --> t : ∀ (i : Fin n), Test (φ i)
  have e (v i) : pd (v, 0) (ts (φ i) (φ i)) = ts (pd v (φ i)) (φ i) := by
    ext ⟨x, y⟩; rw [← pd_sl (ts_t (t i) (t i))]; /-> x y : Space  ⊢ pd v (fun x => ts (φ i) (φ i) (x, y)) x = ts (pd v (φ i)) (φ i) (x, y) -/ simp only [ts, mul_comm _ (φ i y), pd_const_mul]
  rw [(o.fr a).kin, kx]; simp only [o.bil a (ddB _)]; rw [sum_comm]; congr! 1 with i
  --> i : Fin n;  a✝ : i ∈ univ
  --> ⊢ ∑ x, ∑ j, a i * a j * dd (unit x, 0) (ts (φ i) (φ i)) (ts (φ j) (φ j)) = …
  simp [dd, e, ip_ts, o.2, gradSq, sq]; rw [integral_finsetSum _ (by fp), mul_sum]; /-> ⊢ ∑ x, a i * a i * ip (pd (unit x) (φ i)) (pd (unit x) (φ i)) = ∑ i_1, a i * a i * ∫ (a : Space), pd (unit i_1) (φ i) a * pd (unit i_1) (φ i) a -/ rfl
lemma ON.rho : rho (dg a φ) = fun x => 2 * ∑ i, a i ^ 2 * φ i x ^ 2 := by
  ext y; simp only [MU.rho, mg, dg, ts, ← mul_assoc, mul_right_comm _ _ (φ _ y)]
  --> y : Space
  --> ⊢ 2 * ∫ (x : Space), (∑ i, a i * φ i y * φ i x) * ∑ i, a i * φ i y * φ i x = 2 * ∑ i, a i ^ 2 * φ i y ^ 2
  congr 1; refine Eq.trans ?_ ((o.co2 (fun i => a i * φ i y) (fun i => a i * φ i y)).trans (by congr! 1; ring)); /-> ⊢ … = ip (fun x => ∑ i, a i * φ i y * φ i x) fun x => ∑ i, a i * φ i y * φ i x -/ rfl
lemma ON.pu {u} (hu : Rapid u) : Pu u (dg a φ) (dg a φ) = ∑ i, a i ^ 2 * ip u (φ i) ^ 2 := by
  have e (f) : Ap (ts f f) u = fun y => ip u f * f y := by ext; /-> x✝ : Space  ⊢ Ap (ts f f) u x✝ = ip u f * f x✝ -/ simp only [Ap, mg, ts, ip, ← mul_assoc, integral_mul_const]
  rw [o.bil a (PuB hu)]; /-> ⊢ ∑ i, ∑ j, a i * a j * Pu u (ts (φ i) (φ i)) (ts (φ j) (φ j)) = ∑ i, a i ^ 2 * ip u (φ i) ^ 2 -/ simp [Pu, e, ipF.mul, ipF.mul', o.2, sq]
lemma ON.W : pot WW (dg a φ) (dg a φ) = ∑ i, ∑ j, a i * a j * MU.co (φ i * φ j) (φ i * φ j) := by
  rw [o.bil a (potB WW_w)]; congr! 3; unfold pot MU.co; congr 1; ext; simp only [ts, Pi.mul_apply]; /-> x✝² : Fin n;  a✝¹ : x✝² ∈ univ;  x✝¹ : Fin n;  a✝ : x✝¹ ∈ univ;  x✝ : Space × Space  ⊢ WW x✝ * (φ x✝² x✝.1 * φ x✝² x✝.2 * (φ x✝¹ x✝.1 * φ x✝¹ x✝.2)) = WW x✝ * (φ x✝² x✝.1 * φ x✝¹ x✝.1 * (φ x✝² x✝.2 * φ x✝¹ x✝.2)) -/ ring
lemma ON.rr (i j) : Rapid (φ i * φ j) := ((o.1 i).mul_smooth (o.1 j).smooth).rapid
lemma ON.K {V} (hV : Weight V) (s c) : KK V s c (dg (|a ·|) φ) (dg (|a ·|) φ) ≤ KK V s c (dg a φ) (dg a φ) := by
  simp only [KK, fun a => pot_rho hV (o.fr a).test.trial (o.fr a).Sw, o.kin, o.rho, o.nm, o.W, sq_abs]
  --> ⊢ (s * ∑ x, a x ^ 2 * ∫ (x_1 : Space), gradSq (φ x) x_1) + ((∫ (x : Space), V x * (2 * ∑ x_1, a x_1 ^ 2 * φ x_1 x ^ 2)) - ∑ i, ∑ j, |a i| * |a j| * MU.co (φ i * φ j) (φ i * φ j)) + c * ∑ x, a x ^ 2 ≤ (s * ∑ i, a i ^ 2 * ∫ (x : Space), gradSq (φ i) x) + ((∫ (x : Space), V x * (2 * ∑ i, a i ^ 2 * φ i x ^ 2)) - ∑ i, ∑ j, a i * a j * MU.co (φ i * φ j) (φ i * φ j)) + c * ∑ i, a i ^ 2
  refine add_le_add (add_le_add le_rfl (sub_le_sub_left (sum_le_sum fun i _ => sum_le_sum fun j _ => ?_) _)) le_rfl
  --> i : Fin n;  x✝¹ : i ∈ univ;  j : Fin n;  x✝ : j ∈ univ
  --> ⊢ a i * a j * MU.co (φ i * φ j) (φ i * φ j) ≤ |a i| * |a j| * MU.co (φ i * φ j) (φ i * φ j)
  exact mul_le_mul_of_nonneg_right (abs_mul (a i) (a j) ▸ le_abs_self _) (coF.pos _ (o.rr i j))
end
def PS (Z : F6) := ∀ f, Test f → 0 ≤ ip (ts f f) Z
def HH (V u σ : F3) (s c l b : ℝ) (f g : F6) := KK V s c f g + l * Pu u f g + b * Pu σ f g
lemma gap {V u σ : F3} {s c l b κ γ ρ ν : ℝ} {Z P Φ : F6} (hV : Weight V) (hu : Rapid u) (hσ : Rapid σ)
    (hl : 0 ≤ l) (hb : 0 ≤ b) (hZ : Rapid Z) (hP : Rapid P) (pZ : PS Z) (pP : PS P) (hΦ : Cl Φ) (hκ : 0 ≤ κ) (hγ : 0 ≤ γ)
    (hν : nr ip (fun p => Φ p - P p) ≤ ν) (ν2 : ν < 1/2) {ε : ℝ} (hε : 0 < ε)
    (crude : ∀ f, Test f → 0 ≤ (s - γ - 1/(2*ε)) * (∫ x, gradSq f x) + 2 * (∫ x, V x * f x ^ 2) + (c - γ*κ - ε/2) * ip f f + 2 * ip (ts f f) Z)
    (res : ∀ f, FR f → ip f f = 1 → ip f Z - ρ * √(AA κ f) ≤ HH V u σ s c l b f Φ) (hρ : 2*ρ ≤ γ * √κ) :
    ∀ f, Cl f → 0 ≤ HH V u σ s c l b f f := by
  have B : Bil (HH V u σ s c l b) := ((KKB hV s c).plus ((PuB hu).times l)).plus ((PuB hσ).times b)
  set H := HH V u σ s c l b with hH
  --> ⊢ ∀ (f : Space × Space → ℝ), Cl f → 0 ≤ H f f
  have good (f) (h : FR f) (n1 : ip f f = 1) : ∃ g, FR g ∧ ip g g = 1 ∧ H g g ≤ H f f ∧ 0 ≤ ip g P ∧ γ * AA κ g ≤ H g g + 2 * ip g Z := by
    obtain ⟨n, a, φ, o, rfl⟩ := h.diag
    --> n : ℕ;  a : Fin n → ℝ;  φ : Fin n → Space → ℝ;  o : ON φ;  h : FR (dg a φ)
    --> n1 : ip (dg a φ) (dg a φ) = 1
    --> ⊢ ∃ g, FR g ∧ ip g g = 1 ∧ H g g ≤ H (dg a φ) (dg a φ) ∧ 0 ≤ ip g P ∧ γ * AA κ g ≤ H g g + 2 * ip g Z
    have t := o.1
    --> t : ∀ (i : Fin n), Test (φ i)
    have g := o.fr (|a ·|)
    --> g : FR (dg (fun x => |a x|) φ)
    refine ⟨_, g, by simpa only [o.nm, sq_abs] using n1, ?_, ?_, ?_⟩
    --> ⊢ H (dg (fun x => |a x|) φ) (dg (fun x => |a x|) φ) ≤ H (dg a φ) (dg a φ)
    · simp only [H, HH, o.pu _ hu, o.pu _ hσ, sq_abs]; /-> ⊢ KK V s c (dg (fun x => |a x|) φ) (dg (fun x => |a x|) φ) + l * ∑ x, a x ^ 2 * ip u (φ x) ^ 2 + b * ∑ x, a x ^ 2 * ip σ (φ x) ^ 2 ≤ KK V s c (dg a φ) (dg a φ) + l * ∑ i, a i ^ 2 * ip u (φ i) ^ 2 + b * ∑ i, a i ^ 2 * ip σ (φ i) ^ 2 -/ linarith [o.K a hV s c]
    --> ⊢ 0 ≤ ip (dg (fun x => |a x|) φ) P
    · rw [o.lin _ hP]; /-> ⊢ 0 ≤ ∑ i, |a i| * ip (ts (φ i) (φ i)) P -/ exact sum_nonneg fun i _ => mul_nonneg (abs_nonneg _) (pP _ (t i))
    --> ⊢ γ * AA κ (dg (fun x => |a x|) φ) ≤ H (dg (fun x => |a x|) φ) (dg (fun x => |a x|) φ) + 2 * ip (dg (fun x => |a x|) φ) Z
    rw [o.nm] at n1
    --> n1 : ∑ i, a i ^ 2 = 1
    have y : ∑ i, a i ^ 2 * ip (ts (φ i) (φ i)) Z ≤ ip (dg (|a ·|) φ) Z := by
      rw [o.lin _ hZ]; refine sum_le_sum fun i _ => mul_le_mul_of_nonneg_right ?_ (pZ _ (t i))
      --> i : Fin n;  x✝ : i ∈ univ  ⊢ a i ^ 2 ≤ |a i|
      have := (sq_le_one_iff_abs_le_one _).1 ((single_le_sum (fun i _ => sq_nonneg (a i)) (mem_univ i)).trans n1.le)
      --> this : |a i| ≤ 1
      nlinarith [sq_abs (a i), abs_nonneg (a i)]
    have w := W_le g.test ε
    --> w : 2 * ε * pot WW (dg (fun x => |a x|) φ) (dg (fun x => |a x|) φ) ≤ kx (dg (fun x => |a x|) φ) (dg (fun x => |a x|) φ) + ε ^ 2 * ip (dg (fun x => |a x|) φ) (dg (fun x => |a x|) φ)
    rw [← g.kin] at w
    --> w : … ≤ kin (dg (fun x => |a x|) φ) (dg (fun x => |a x|) φ) + …
    have w' := (le_div_iff₀' (by positivity)).2 w
    --> w' : pot WW (dg (fun x => |a x|) φ) (dg (fun x => |a x|) φ) ≤ (kin (dg (fun x => |a x|) φ) (dg (fun x => |a x|) φ) + ε ^ 2 * ip (dg (fun x => |a x|) φ) (dg (fun x => |a x|) φ)) / (2 * ε)
    rw [show ∀ x y : ℝ, (x + ε^2*y)/(2*ε) = 1/(2*ε)*x + ε/2*y by intros; field_simp] at w'
    --> w' : … ≤ 1 / (2 * ε) * … + ε / 2 * …
    have q := sum_nonneg (s := univ) fun i _ => mul_nonneg (sq_nonneg (a i)) (crude _ (t i))
    --> q : 0 ≤ ∑ i, a i ^ 2 * ((((s - γ - 1 / (2 * ε)) * ∫ (x : Space), gradSq (φ i) x) + 2 * ∫ (x : Space), V x * φ i x ^ 2) + (c - γ * κ - ε / 2) * ip (φ i) (φ i) + 2 * ip (ts (φ i) (φ i)) Z)
    simp only [mul_add, sum_add_distrib, mul_left_comm (a _ ^ 2), ← mul_sum, o.2, if_true, mul_one, ← sum_mul, n1] at q
    --> q : 0 ≤ (((s - γ - 1 / (2 * ε)) * ∑ i, a i ^ 2 * ∫ (x : Space), gradSq (φ i) x) + 2 * ∑ i, a i ^ 2 * ∫ (x : Space), V x * φ i x ^ 2) + 1 * (c - γ * κ - ε / 2) + 2 * ∑ i, a i ^ 2 * ip (ts (φ i) (φ i)) Z
    have v : ∫ x, V x * rho (dg (|a ·|) φ) x = 2 * ∑ i, a i ^ 2 * ∫ x, V x * φ i x ^ 2 := by
      simp (disch := fp) only [o.rho, sq_abs, mul_sum, mul_left_comm (V _), integral_finsetSum, integral_const_mul]
    simp only [H, HH, KK, AA, Pu, pot_rho hV g.test.trial g.Sw, v, o.kin, o.nm, sq_abs, n1] at w' ⊢
    --> w' : … ≤ (1 / (2 * ε) * ∑ x, a x ^ 2 * ∫ (x_1 : Space), gradSq (φ x) x_1) + ε / 2 * 1
    --> ⊢ γ * ((∑ x, a x ^ 2 * ∫ (x_1 : Space), gradSq (φ x) x_1) + κ * 1) ≤ (s * ∑ x, a x ^ 2 * ∫ (x_1 : Space), gradSq (φ x) x_1) + ((2 * ∑ i, a i ^ 2 * ∫ (x : Space), V x * φ i x ^ 2) - pot WW (dg (fun x => |a x|) φ) (dg (fun x => |a x|) φ)) + c * 1 + l * ip (Ap (dg (fun x => |a x|) φ) u) (Ap (dg (fun x => |a x|) φ) u) + b * ip (Ap (dg (fun x => |a x|) φ) σ) (Ap (dg (fun x => |a x|) φ) σ) + 2 * ip (dg (fun x => |a x|) φ) Z
    linarith [mul_nonneg hl (ip0 (Ap (dg (|a ·|) φ) u)), mul_nonneg hb (ip0 (Ap (dg (|a ·|) φ) σ))]
  have A0 (f) (h : ip f f = 1) : κ ≤ AA κ f := by rw [AA, h]; /-> ⊢ κ ≤ kin f f + κ * 1 -/ linarith [kin0 f]
  have cs (f g : F6) (h : FR f) (n : ip f f = 1) (hg : Rapid g) : |ip f g| ≤ nr ip g := by
    simpa [nr, n] using ipF.cs h.test.rapid hg
  have hom (m : ℝ) (h : ∀ f, FR f → ip f f = 1 → m ≤ H f f) (f) (hf : Cl f) : 0 ≤ H f f + (-m) * ip f f := by
    refine (B.plus (ipB.times (-m))).ext (fun f hf => ?_) hf
    --> hf✝ : Cl f✝;  hf : FR f
    rcases (ip0 f).eq_or_lt with z | z
    --> z : 0 = ip f f
    · obtain ⟨n, a, φ, o, rfl⟩ := hf.diag
      --> n : ℕ;  a : Fin n → ℝ;  φ : Fin n → Space → ℝ;  o : ON φ;  hf : FR (dg a φ)
      --> z : 0 = ip (dg a φ) (dg a φ)  ⊢ 0 ≤ H (dg a φ) (dg a φ) + -m * ip (dg a φ) (dg a φ)
      rw [o.nm, eq_comm, sum_eq_zero_iff_of_nonneg fun _ _ => sq_nonneg _] at z
      --> z : ∀ i ∈ univ, a i ^ 2 = 0
      simp at z; /-> z : ∀ (i : Fin n), a i = 0 -/ simp [o.bil a B, o.nm, z]
    --> z : 0 < ip f f
    · have e (x : ℝ) : (√(ip f f))⁻¹ * ((√(ip f f))⁻¹ * x) = x / ip f f := by
        rw [← mul_assoc, ← mul_inv, mul_self_sqrt z.le, div_eq_inv_mul]
      have := h _ (hf.mul (√(ip f f))⁻¹) (by rw [ipF.mul, ipF.mul', e, div_self z.ne'])
      --> this : m ≤ H (fun p => (√(ip f f))⁻¹ * f p) fun p => (√(ip f f))⁻¹ * f p
      rw [B.mul, B.mul', e, le_div_iff₀ z] at this; /-> this : m * ip f f ≤ H f f -/ linarith
  suffices h : ∀ f, FR f → ip f f = 1 → 0 ≤ H f f by simpa using hom 0 h
  intro f0 h0 n0
  --> f0 : Space × Space → ℝ;  h0 : FR f0;  n0 : ip f0 f0 = 1  ⊢ 0 ≤ H f0 f0
  let S := {e | ∃ f, FR f ∧ ip f f = 1 ∧ H f f = e}
  have bd : BddBelow S := ⟨-2 * nr ip Z, by
    --> ⊢ -2 * nr ip Z ∈ lowerBounds S
    rintro _ ⟨f, h, n, rfl⟩
    --> f : Space × Space → ℝ;  h : FR f;  n : ip f f = 1  ⊢ -2 * nr ip Z ≤ H f f
    obtain ⟨g, a, b, c, -, d⟩ := good f h n
    --> hb : 0 ≤ b✝
    --> crude : ∀ (f : Space → ℝ), Test f → 0 ≤ … + (c✝ - γ * κ - ε / 2) * ip f f + 2 * ip (ts f f) Z
    --> hH : H = HH V u σ s c✝ l b✝;  g : Space × Space → ℝ;  a : FR g;  b : ip g g = 1;  c : H g g ≤ H f f
    --> d : γ * AA κ g ≤ H g g + 2 * ip g Z
    linarith [(abs_le.1 (cs g Z a b hZ)).2, mul_nonneg hγ (hκ.trans (A0 g b))]⟩
  have lo (f) (h : FR f) (n : ip f f = 1) : sInf S ≤ H f f := csInf_le bd ⟨f, h, n, rfl⟩
  refine le_trans ?_ (lo f0 h0 n0)
  --> ⊢ 0 ≤ sInf S
  set m := sInf S
  --> ⊢ 0 ≤ m
  by_contra! neg
  --> neg : m < 0  ⊢ False
  have key (e : ℝ) (he : 0 < e) : -m * (1/2 - ν) ≤ e / 2 + √e * √(H Φ Φ + -m * ip Φ Φ) := by
    obtain ⟨_, ⟨f, h, n, rfl⟩, lt⟩ := exists_lt_of_csInf_lt (s := S) ⟨_, f0, h0, n0, rfl⟩ (lt_add_of_pos_right m he)
    --> f : Space × Space → ℝ;  h : FR f;  n : ip f f = 1;  lt : H f f < m + e
    obtain ⟨g, a, b, c, p, d⟩ := good f h n
    --> hb : 0 ≤ b✝
    --> crude : ∀ (f : Space → ℝ), Test f → 0 ≤ … + (c✝ - γ * κ - ε / 2) * ip f f + 2 * ip (ts f f) Z
    --> hH : H = HH V u σ s c✝ l b✝;  g : Space × Space → ℝ;  a : FR g;  b : ip g g = 1;  c : H g g ≤ H f f
    --> p : 0 ≤ ip g P;  d : γ * AA κ g ≤ H g g + 2 * ip g Z
    have q := (abs_le.1 (disc fun t => (hom m lo _ (a.cl.add (hΦ.mul t))).trans_eq ((B.plus (ipB.times (-m))).sq a.test.trial hΦ.trial t))).2
    --> q : H g Φ + -m * ip g Φ ≤ √(H g g + -m * ip g g) * √(H Φ Φ + -m * ip Φ Φ)
    have q2 := mul_le_mul_of_nonneg_right (sqrt_le_sqrt (show H g g + -m * ip g g ≤ e by rw [b]; linarith)) (sqrt_nonneg (H Φ Φ + -m * ip Φ Φ))
    --> q2 : √(H g g + -m * ip g g) * √(H Φ Φ + -m * ip Φ Φ) ≤ √e * √(H Φ Φ + -m * ip Φ Φ)
    have w := (abs_le.1 ((cs g _ a b (hΦ.trial.rapid.sub hP)).trans hν)).1
    --> w : -ν ≤ ip g fun x => Φ x - P x
    rw [ipF.sub' hΦ.trial.rapid hP a.test.rapid] at w
    --> w : -ν ≤ ip g Φ - ip g P
    have r := mul_le_mul_of_nonneg_right (hρ.trans (mul_le_mul_of_nonneg_left (sqrt_le_sqrt (A0 g b)) hγ)) (sqrt_nonneg (AA κ g))
    --> r : 2 * ρ * √(AA κ g) ≤ γ * √(AA κ g) * √(AA κ g)
    rw [mul_assoc γ, mul_self_sqrt (hκ.trans (A0 g b))] at r
    --> r : 2 * ρ * √(AA κ g) ≤ γ * AA κ g
    linarith [res g a b, mul_nonneg (neg_pos.2 neg).le (show 0 ≤ ip g Φ + ν by linarith)]
  have := ge_of_tendsto (x := 𝓝[>] 0) (((show Continuous fun e => e / 2 + √e * √(H Φ Φ + -m * ip Φ Φ) by fun_prop).tendsto 0).mono_left nhdsWithin_le_nhds)
    (eventually_nhdsWithin_of_forall key)
  --> this : -m * (1 / 2 - ν) ≤ 0 / 2 + √0 * √(H Φ Φ + -m * ip Φ Φ)
  simp only [sqrt_zero] at this; /-> this : -m * (1 / 2 - ν) ≤ 0 / 2 + 0 * √(H Φ Φ + -m * ip Φ Φ) -/ nlinarith

def Vn : F3 := fun r => -(nuclei.map fun n => n.1 / ‖r - n.2‖).sum
@[fun_prop] lemma Vn_w : Weight Vn := by unfold Vn; fun_prop
def En (f : F6) := KK Vn 1 0 f f + co (rho f) (rho f) / 2 + nuclearRepulsion nuclei
lemma ON.en {n} {φ : Fin n → F3} (o : ON φ) (a : Fin n → ℝ) (h : ∀ i, 0 ≤ a i) : muller nuclei (fun i => a i ^ 2) φ = En (dg a φ) := by
  have g := o.fr a
  --> g : FR (dg a φ)
  have s (f) (h : Rapid f) : selfRepulsion f = MU.co f f / 2 := by rw [co_eq h h]; /-> ⊢ selfRepulsion f = (∫ (x : Space) (y : Space), f x * f y / ‖x - y‖) / 2 -/ rfl
  have e (f) : gradientEnergy f = (∫ x, gradSq f x) / 2 := by simp only [gradientEnergy, ← sum_div, integral_div]; /-> ⊢ (∫ (a : Space), ∑ i, (fderiv ℝ f a) (EuclideanSpace.single i 1) ^ 2) / 2 = (∫ (x : Space), gradSq f x) / 2 -/ rfl
  rw [muller, hartree, electrostatic, ← o.rho, s _ (rho_r g.test.rapid), En, KK, pot_rho Vn_w g.test.trial g.Sw, o.kin, o.W]
  simp only [o.rho, s _ (o.rr _ _), e, ← mul_pow (a _) (a _), sqrt_sq (mul_nonneg (h _) (h _)), Vn, neg_mul, integral_neg, ← mul_div_assoc, ← sum_div]
  ring
def ES := {E | ∃ (n : ℕ) (w : Fin n → ℝ) (φ : Fin n → Space → ℝ), IsDensityMatrix 4 w φ ∧ E = muller nuclei w φ}
lemma lowerS {u} (hu : Rapid u) {L} (h : ∀ f, FR f → ip f f = 2 → Pu u f f ≤ ip f (ts u u) → L ≤ En f) : ∀ e ∈ ES, L ≤ e := by
  rintro _ ⟨n, w, φ, ⟨p, b, s⟩, rfl⟩
  --> n : ℕ;  w : Fin n → ℝ;  φ : Fin n → Space → ℝ;  p : AreOrbitals φ
  --> b : ∀ (i : Fin n), 0 ≤ w i ∧ w i ≤ 1;  s : 2 * ∑ i, w i = ↑4  ⊢ L ≤ muller nuclei w φ
  have o : ON φ := ⟨fun i => ⟨(p.1 i).1, (p.1 i).2⟩, p.2⟩
  have e := o.en (fun i => √(w i)) fun _ => sqrt_nonneg _
  --> e : muller nuclei (fun i => √(w i) ^ 2) φ = En (dg (fun i => √(w i)) φ)
  have q (i) := sq_sqrt (b i).1
  --> q : ∀ (i : Fin n), √(w i) ^ 2 = w i
  simp only [q] at e; rw [e]
  --> e : muller nuclei (fun i => w i) φ = En (dg (fun i => √(w i)) φ)  ⊢ L ≤ En (dg (fun i => √(w i)) φ)
  refine h _ (o.fr _) (by simp only [o.nm, q]; push_cast at s; linarith) ?_
  --> ⊢ Pu u (dg (fun i => √(w i)) φ) (dg (fun i => √(w i)) φ) ≤ ip (dg (fun i => √(w i)) φ) (ts u u)
  rw [o.pu _ hu, o.lin _ (by fp)]; refine sum_le_sum fun i _ => ?_
  --> i : Fin n;  x✝ : i ∈ univ  ⊢ √(w i) ^ 2 * ip u (φ i) ^ 2 ≤ √(w i) * ip (ts (φ i) (φ i)) (ts u u)
  rw [ip_ts, ipF.comm u, ← sq]; gcongr
  --> ⊢ √(w i) ^ 2 ≤ √(w i)
  nlinarith [sqrt_nonneg (w i), sqrt_le_one.2 (b i).2]
lemma En_mul (c f) : En (fun p => c * f p) = c^2 * KK Vn 1 0 f f + (c^2)^2 * co (rho f) (rho f) / 2 + nuclearRepulsion nuclei := by
  have : rho (fun p => c * f p) = fun x => c^2 * rho f x := by
    ext; simp only [rho, mg, mul_mul_mul_comm c, integral_const_mul]; /-> x✝ : Space  ⊢ 2 * (c * c * ∫ (a : Space), f (a, x✝) * f (a, x✝)) = c ^ 2 * (2 * ∫ (x : Space), f (x, x✝) * f (x, x✝)) -/ ring
  rw [En, this, (KKB Vn_w _ _).mul, (KKB Vn_w _ _).mul', coF.mul, coF.mul']; /-> ⊢ c * (c * KK Vn 1 0 f f) + c ^ 2 * (c ^ 2 * co (rho f) (rho f)) / 2 + nuclearRepulsion nuclei = … -/ ring
lemma upperS {f m U} (h : Cl f) (z : 0 < ip f f) (op : ∀ u, Rapid u → ip u u = 1 → |ip f (ts u u)| ≤ m)
    (hm : √(2 / ip f f) * m < 1) (hU : En (fun p => √(2 / ip f f) * f p) < U) : ∃ e ∈ ES, e < U := by
  obtain ⟨F, A, fr⟩ := h
  --> F : ℕ → Space × Space → ℝ;  A : Approximates F f;  fr : ∀ (n : ℕ), FR (F n)
  have N := ipB.lim A A
  --> N : Tendsto (fun n => ip (F n) (F n)) atTop (𝓝 (ip f f))
  have C := ((tendsto_const_nhds (x := (2:ℝ))).div N z.ne').sqrt
  --> C : Tendsto (fun x => √(((fun x => 2) / fun n => ip (F n) (F n)) x)) atTop (𝓝 √(2 / ip f f))
  have D : Tendsto (fun n => nr ip fun p => F n p - f p) atTop (𝓝 0) := by
    have := ((N.sub ((ipB.lim1 A A.trial).const_mul 2)).add_const (ip f f)).sqrt
    --> this : Tendsto (fun x => √(ip (F x) (F x) - 2 * ip (F x) f + ip f f)) atTop (𝓝 √(ip f f - 2 * ip f f + ip f f))
    simpa only [nr, ipF.sub2 (A.test _).rapid A.trial.rapid, show ip f f - 2 * ip f f + ip f f = 0 by ring, sqrt_zero] using this
  have R : Tendsto (fun n => co (rho (F n)) (rho (F n))) atTop (𝓝 (co (rho f) (rho f))) :=
    (ts_c ((mg_c (A.value.mul A.value)).const_mul 2)).integral_mul WW_w
  rw [En_mul] at hU
  --> hU : √(2 / ip f f) ^ 2 * KK Vn 1 0 f f + (√(2 / ip f f) ^ 2) ^ 2 * co (rho f) (rho f) / 2 + nuclearRepulsion nuclei < U
  obtain ⟨k, z, e, l⟩ := ((N.eventually_const_lt z).and ((((((C.pow 2).mul ((KKB Vn_w 1 0).lim A A)).add ((((C.pow 2).pow 2).mul R).div_const 2)).add_const _).eventually_lt_const hU).and
    ((C.mul (D.const_add m)).eventually_lt_const (u := 1) (by rwa [add_zero])))).exists
  --> k : ℕ;  z : 0 < ip (F k) (F k)
  --> e : √(((fun x => 2) / fun n => ip (F n) (F n)) k) ^ 2 * KK Vn 1 0 (F k) (F k) + (√(((fun x => 2) / fun n => ip (F n) (F n)) k) ^ 2) ^ 2 * co (rho (F k)) (rho (F k)) / 2 + nuclearRepulsion nuclei < U
  --> l : √(((fun x => 2) / fun n => ip (F n) (F n)) k) * (m + nr ip fun p => F k p - f p) < 1
  simp only [Pi.div_apply] at e l
  --> e : √(2 / ip (F k) (F k)) ^ 2 * KK Vn 1 0 (F k) (F k) + (√(2 / ip (F k) (F k)) ^ 2) ^ 2 * co (rho (F k)) (rho (F k)) / 2 + nuclearRepulsion nuclei < U
  --> l : √(2 / ip (F k) (F k)) * (m + nr ip fun p => F k p - f p) < 1
  rw [← En_mul] at e
  --> e : (En fun p => √(2 / ip (F k) (F k)) * F k p) < U
  obtain ⟨n, a, φ, o, q⟩ := ((fr k).mul √(2 / ip (F k) (F k))).diag
  --> n : ℕ;  a : Fin n → ℝ;  φ : Fin n → Space → ℝ;  o : ON φ
  --> q : (fun p => √(2 / ip (F k) (F k)) * F k p) = dg a φ
  refine ⟨_, ⟨n, fun i => |a i| ^ 2, φ, ⟨⟨fun i => ⟨(o.1 i).1, (o.1 i).2⟩, o.2⟩, fun i => ⟨sq_nonneg _, pow_le_one₀ (abs_nonneg _) ?_⟩, ?_⟩, rfl⟩, ?_⟩
  --> i : Fin n  ⊢ |a i| ≤ 1
  · have r := ts_r (o.1 i).rapid (o.1 i).rapid
    --> r : Rapid (ts (φ i) (φ i))
    have : a i = ip (dg a φ) (ts (φ i) (φ i)) := by simp [o.lin a r, ip_ts, o.2]
    rw [this, ← q, ipF.mul, abs_mul, abs_of_nonneg (sqrt_nonneg _)]
    --> ⊢ √(2 / ip (F k) (F k)) * |ip (F k) (ts (φ i) (φ i))| ≤ 1
    refine le_trans (mul_le_mul_of_nonneg_left ?_ (sqrt_nonneg _)) l.le
    --> ⊢ |ip (F k) (ts (φ i) (φ i))| ≤ m + nr ip fun p => F k p - f p
    have c := ipF.cs ((A.test k).rapid.sub A.trial.rapid) r
    --> c : |ip (fun x => F k x - f x) (ts (φ i) (φ i))| ≤ (nr ip fun x => F k x - f x) * nr ip (ts (φ i) (φ i))
    rw [ipF.sub (A.test k).rapid A.trial.rapid r, show nr ip (ts (φ i) (φ i)) = 1 by simp [nr, ip_ts, o.2]] at c
    --> c : |ip (F k) (ts (φ i) (φ i)) - ip f (ts (φ i) (φ i))| ≤ (nr ip fun x => F k x - f x) * 1
    linarith [op _ (o.1 i).rapid (by simp [o.2]), (abs_sub_abs_le_abs_sub _ _).trans c]
  --> ⊢ 2 * ∑ i, (fun i => |a i| ^ 2) i = ↑4
  · simp only [sq_abs]; rw [← o.nm, ← q, ipF.mul, ipF.mul', ← mul_assoc (√_), mul_self_sqrt (by positivity), div_mul_cancel₀ _ z.ne']; /-> ⊢ 2 * 2 = ↑4 -/ norm_num
  --> ⊢ muller nuclei (fun i => |a i| ^ 2) φ < U
  · rw [o.en _ fun _ => abs_nonneg _]; rw [q] at e
    --> e : En (dg a φ) < U  ⊢ En (dg (fun x => |a x|) φ) < U
    simp only [En, o.rho, sq_abs] at e ⊢; /-> e : KK Vn 1 0 (dg a φ) (dg a φ) + (co (fun x => 2 * ∑ i, a i ^ 2 * φ i x ^ 2) fun x => 2 * ∑ i, a i ^ 2 * φ i x ^ 2) / 2 + nuclearRepulsion nuclei < U  ⊢ KK Vn 1 0 (dg (fun x => |a x|) φ) (dg (fun x => |a x|) φ) + (co (fun x => 2 * ∑ x_1, a x_1 ^ 2 * φ x_1 x ^ 2) fun x => 2 * ∑ x_1, a x_1 ^ 2 * φ x_1 x ^ 2) / 2 + nuclearRepulsion nuclei < U -/ linarith [o.K a Vn_w 1 0]
lemma finish {L U} (l : ∀ e ∈ ES, L ≤ e) (u : ∃ e ∈ ES, e < U) : Claim L ∧ ¬Claim U := by
  obtain ⟨e, a, b⟩ := u
  --> e : ℝ;  a : e ∈ ES;  b : e < U
  exact ⟨le_csInf ⟨e, a⟩ l, not_le.2 ((csInf_le ⟨L, l⟩ a).trans_lt b)⟩
end MU
end
end

-- Module C
section
set_option maxHeartbeats 1000000
noncomputable section
namespace MU
open QM Real Finset Filter Topology
/-! Gaussians in three and six dimensions, by their covariances. -/
def ga (t q : ℝ) := exp (-q) / (t * √t)
lemma ga_pos {t} (h : 0 < t) (q) : 0 < ga t q := by unfold ga; positivity
lemma ga_mul {t} (h : 0 ≤ t) (u q r) : ga t q * ga u r = ga (t*u) (q+r) := by
  simp only [ga, sqrt_mul h, neg_add, exp_add]; /-> ⊢ rexp (-q) / (t * √t) * (rexp (-r) / (u * √u)) = rexp (-q) * rexp (-r) / (t * u * (√t * √u)) -/ ring
def gs3 (s x z : ℝ) := ga (π*s) ((x*x+z*z)/s)
def N3 (s : ℝ) (x : Space) := ga (π*s) (‖x‖^2/s)
def pt (x z : ℝ) : Space := !₂[x, 0, z]
lemma ns (x : Space) : ‖x‖^2 = x 0^2 + x 1^2 + x 2^2 := by simp [EuclideanSpace.norm_sq_eq, Fin.sum_univ_three]
@[simp] lemma pt0 (x z) : pt x z 0 = x := rfl
@[simp] lemma pt1 (x z) : pt x z 1 = 0 := rfl
@[simp] lemma pt2 (x z) : pt x z 2 = z := rfl
@[simp] lemma pt00 : pt 0 0 = 0 := by ext k; fin_cases k <;> rfl
macro "crd" : tactic => `(tactic| simp only [ns, PiLp.sub_apply, PiLp.add_apply, PiLp.smul_apply, smul_eq_mul, pt0, pt1, pt2])
lemma N3e (s x) : N3 s x = ga (π*s) 0 * exp (-s⁻¹ * ‖x‖^2) := by simp [N3, ga, div_eq_inv_mul]
lemma rp32 {t : ℝ} (h : 0 < t) : t ^ (3/2 : ℝ) = t * √t := by
  rw [sqrt_eq_rpow, ← rpow_one_add' h.le (by norm_num)]; norm_num
lemma N3i {s} (h : 0 < s) (P : Space) : ∫ x, N3 s (x - P) = 1 := by
  rw [integral_sub_right_eq_self]; simp only [N3e, integral_const_mul]
  --> ⊢ ga (π * s) 0 * ∫ (a : Space), rexp (-s⁻¹ * ‖a‖ ^ 2) = 1
  rw [GaussianFourier.integral_rexp_neg_mul_sq_norm (inv_pos.2 h)]
  --> ⊢ ga (π * s) 0 * (π / s⁻¹) ^ (↑(Module.finrank ℝ Space) / 2) = 1
  simp [ga, rp32 (mul_pos pi_pos h)]; /-> ⊢ (√(π * s))⁻¹ * (s⁻¹ * π⁻¹) * (π * s * √(π * s)) = 1 -/ field_simp
structure G3 where
  (w s x z : ℝ)
  hs : 0 < s
structure G6 where
  (w a b c x z X Z : ℝ)
  (ha : 0 < a) (hb : 0 < b) (hc : 0 ≤ c)
def dt (a b c : ℝ) := a*b+c*(a+b)
def G3.f (g : G3) : F3 := fun y => g.w * N3 g.s (y - pt g.x g.z)
def N6 (a b c : ℝ) (x y : Space) := ga (π*π*dt a b c) ((b*‖x‖^2+a*‖y‖^2+c*‖x-y‖^2)/dt a b c)
def G6.f (g : G6) : F6 := fun p => g.w * N6 g.a g.b g.c (p.1 - pt g.x g.z) (p.2 - pt g.X g.Z)
macro "gp " g:term:max : tactic => `(tactic| (have := G6.ha $g; have := G6.hb $g; have := G6.hc $g))
lemma G6.hd (g : G6) : 0 < dt g.a g.b g.c := by gp g; unfold dt; /-> this✝² : 0 < g.a;  this✝¹ : 0 < g.b;  this✝ : 0 ≤ g.c  ⊢ 0 < g.a * g.b + g.c * (g.a + g.b) -/ positivity
@[fun_prop] lemma G3.t (g : G3) : Trial g.f := by
  have := g.hs; unfold f; simp only [N3e]; /-> this : 0 < g.s  ⊢ Trial fun y => g.w * (ga (π * g.s) 0 * rexp (-g.s⁻¹ * ‖y - pt g.x g.z‖ ^ 2)) -/ fun_prop (disch := positivity)
lemma G3.sm (g : G3) : ContDiff ℝ (⊤ : ℕ∞) g.f := by
  unfold f N3 ga; crd; /-> ⊢ ContDiff ℝ ↑⊤ fun y => g.w * (rexp (-(((y.ofLp 0 - g.x) ^ 2 + (y.ofLp 1 - 0) ^ 2 + (y.ofLp 2 - g.z) ^ 2) / g.s)) / (π * g.s * √(π * g.s))) -/ fun_prop
@[fun_prop] lemma G6.t (g : G6) : Trial g.f := by
  gp g; have := g.hd
  --> this✝² : 0 < g.a;  this✝¹ : 0 < g.b;  this✝ : 0 ≤ g.c;  this : 0 < dt g.a g.b g.c
  have h := (((Trial.gaussian (a := g.b/dt g.a g.b g.c) (Proper.id.sub_const (pt g.x g.z)) (by positivity)).tensor
    (Trial.gaussian (a := g.a/dt g.a g.b g.c) (Proper.id.sub_const (pt g.X g.Z)) (by positivity))).mul_tempered
    (Tempered.exp (f := fun p : EE => -(g.c/dt g.a g.b g.c * ‖p.1 - pt g.x g.z - (p.2 - pt g.X g.Z)‖^2)) (by fp) 0
      fun _ => neg_nonpos.2 (by positivity))).const_mul (g.w * ga (π*π*dt g.a g.b g.c) 0)
  --> h : Trial fun x => g.w * ga (π * π * dt g.a g.b g.c) 0 * (rexp (-(g.b / dt g.a g.b g.c) * ‖x.1 - pt g.x g.z‖ ^ 2) * rexp (-(g.a / dt g.a g.b g.c) * ‖x.2 - pt g.X g.Z‖ ^ 2) * rexp (-(g.c / dt g.a g.b g.c * ‖x.1 - pt g.x g.z - (x.2 - pt g.X g.Z)‖ ^ 2)))
  convert h using 1; ext p; simp only [f, N6, ga, ← exp_add, neg_zero, exp_zero]
  --> p : Space × Space  ⊢ (long)
  rw [mul_assoc g.w, one_div_mul_eq_div]; congr 3; /-> ⊢ -((g.b * ‖p.1 - pt g.x g.z‖ ^ 2 + g.a * ‖p.2 - pt g.X g.Z‖ ^ 2 + g.c * ‖p.1 - pt g.x g.z - (p.2 - pt g.X g.Z)‖ ^ 2) / dt g.a g.b g.c) = -(g.b / dt g.a g.b g.c) * ‖p.1 - pt g.x g.z‖ ^ 2 + -(g.a / dt g.a g.b g.c) * ‖p.2 - pt g.X g.Z‖ ^ 2 + -(g.c / dt g.a g.b g.c * ‖p.1 - pt g.x g.z - (p.2 - pt g.X g.Z)‖ ^ 2) -/ ring
@[fun_prop] lemma G3.r (g : G3) : Rapid g.f := g.t.rapid
@[fun_prop] lemma G6.r (g : G6) : Rapid g.f := g.t.rapid
@[fun_prop] lemma G3.sl (g : G3) : Slow g.f := g.t.slow
lemma G3.i (g : G3) : ∫ x, g.f x = g.w := by simp only [f, integral_const_mul, N3i g.hs, mul_one]
def ov3 (g h : G3) := g.w*h.w*gs3 (g.s+h.s) (g.x-h.x) (g.z-h.z)
def G3.mul (g h : G3) : G3 := ⟨ov3 g h, g.s*h.s/(g.s+h.s), (g.x*h.s+h.x*g.s)/(g.s+h.s), (g.z*h.s+h.z*g.s)/(g.s+h.s), by have := g.hs; have := h.hs; /-> this✝ : 0 < g.s;  this : 0 < h.s  ⊢ 0 < g.s * h.s / (g.s + h.s) -/ positivity⟩
lemma ga4 {w v t u t' u' q r q' r' : ℝ} (h : 0 ≤ t) (h' : 0 ≤ t') (e : t*u = t'*u') (e' : q+r = q'+r') :
    w*v*ga t q * ga u r = w*ga t' q'*(v*ga u' r') := by
  rw [mul_assoc, ga_mul h, e, e', ← ga_mul h']; /-> ⊢ w * v * (ga t' q' * ga u' r') = w * ga t' q' * (v * ga u' r') -/ ring
lemma G3.mul_f (g h : G3) (x) : (g.mul h).f x = g.f x * h.f x := by
  have := g.hs; have := h.hs
  --> this✝ : 0 < g.s;  this : 0 < h.s
  refine ga4 (by positivity) (by positivity) ?_ ?_ <;> simp only [mul] <;> (try crd) <;> field_simp; /-> ⊢ ((g.x - h.x) ^ 2 + (g.z - h.z) ^ 2) * g.s * h.s + (((g.s + h.s) * x.ofLp 0 - (g.x * h.s + h.x * g.s)) ^ 2 + (g.s + h.s) ^ 2 * (x.ofLp 1 - 0) ^ 2 + ((g.s + h.s) * x.ofLp 2 - (g.z * h.s + h.z * g.s)) ^ 2) = (g.s + h.s) * (h.s * ((x.ofLp 0 - g.x) ^ 2 + (x.ofLp 1 - 0) ^ 2 + (x.ofLp 2 - g.z) ^ 2) + g.s * ((x.ofLp 0 - h.x) ^ 2 + (x.ofLp 1 - 0) ^ 2 + (x.ofLp 2 - h.z) ^ 2)) -/ ring
lemma G3.ip (g h : G3) : ip g.f h.f = ov3 g h := by simp only [MU.ip, ← mul_f, i]; /-> ⊢ (g.mul h).w = ov3 g h -/ rfl
def G3.mi (g : G3) : G3 := {g with x := -g.x}
def G3.sc (g : G3) (k : ℝ) : G3 := {g with w := k*g.w}
def G6.sc (g : G6) (k : ℝ) : G6 := {g with w := k*g.w}
def G6.mi (g : G6) : G6 := {g with x := -g.x, X := -g.X}
def G6.sw (g : G6) : G6 := ⟨g.w, g.b, g.a, g.c, g.X, g.Z, g.x, g.z, g.hb, g.ha, g.hc⟩
def G6.heat (g : G6) (t : ℝ) : G6 := {g with a := g.a+|t|, b := g.b+|t|, ha := by {gp g; positivity}, hb := by {gp g; positivity}}
lemma G3.sc_f (g : G3) (k) : (g.sc k).f = fun x => k * g.f x := by ext; /-> x✝ : Space  ⊢ (g.sc k).f x✝ = k * g.f x✝ -/ simp only [f, sc, mul_assoc]
lemma G6.sc_f (g : G6) (k) : (g.sc k).f = fun x => k * g.f x := by ext; simp only [f, sc, mul_assoc]
lemma mirpt (x z y) : mir y - pt x z = mir (y - pt (-x) z) := by ext k; /-> k : Fin 3  ⊢ (mir y - pt x z).ofLp k = (mir (y - pt (-x) z)).ofLp k -/ fin_cases k <;> simp
lemma G3.mi_f (g : G3) (x) : g.mi.f x = g.f (mir x) := by simp only [f, N3, mi, mirpt, mir.norm_map]
lemma G6.mi_f (g : G6) : Mi g.f = g.mi.f := by ext; /-> x✝ : Space × Space  ⊢ Mi g.f x✝ = g.mi.f x✝ -/ simp only [Mi, f, N6, mi, mirpt, ← map_sub, mir.norm_map]
lemma G6.sw_f (g : G6) : Sw g.f = g.sw.f := by
  ext p; simp only [Sw, f, N6, sw, dt, norm_sub_rev (p.1 - _)]; congr 2 <;> ring
lemma G6.heat0 (g : G6) : g.heat 0 = g := by simp [heat]
def G6.my (g : G6) : G3 := ⟨g.w, g.b+g.c, g.X, g.Z, by gp g; /-> this✝² : 0 < g.a;  this✝¹ : 0 < g.b;  this✝ : 0 ≤ g.c  ⊢ 0 < g.b + g.c -/ positivity⟩
def G6.mr (g : G6) : G3 := ⟨g.w, g.a+g.b, g.x-g.X, g.z-g.Z, by gp g; /-> this✝² : 0 < g.a;  this✝¹ : 0 < g.b;  this✝ : 0 ≤ g.c  ⊢ 0 < g.a + g.b -/ positivity⟩
lemma G6.fac (g : G6) (x y) : g.f (x, y) = g.my.f y * N3 (dt g.a g.b g.c/(g.b+g.c)) (x - (pt g.x g.z + (g.c/(g.b+g.c)) • (y - pt g.X g.Z))) := by
  gp g; simp only [f, G3.f, my, N3, N6]; rw [mul_assoc g.w, ga_mul (by positivity), ← sub_sub x]
  --> this✝² : 0 < g.a;  this✝¹ : 0 < g.b;  this✝ : 0 ≤ g.c
  --> ⊢ g.w * ga (π * π * dt g.a g.b g.c) ((g.b * ‖x - pt g.x g.z‖ ^ 2 + g.a * ‖y - pt g.X g.Z‖ ^ 2 + g.c * ‖x - pt g.x g.z - (y - pt g.X g.Z)‖ ^ 2) / dt g.a g.b g.c) = g.w * ga (π * (g.b + g.c) * (π * (dt g.a g.b g.c / (g.b + g.c)))) (‖y - pt g.X g.Z‖ ^ 2 / (g.b + g.c) + ‖x - pt g.x g.z - …‖ ^ 2 / (dt g.a g.b g.c / (g.b + g.c)))
  generalize x - _ = u; generalize y - _ = v
  --> u v : Space
  --> ⊢ g.w * ga (π * π * dt g.a g.b g.c) ((g.b * ‖u‖ ^ 2 + g.a * ‖v‖ ^ 2 + g.c * ‖u - v‖ ^ 2) / dt g.a g.b g.c) = g.w * ga … (‖v‖ ^ 2 / (g.b + g.c) + ‖u - (g.c / (g.b + g.c)) • v‖ ^ 2 / (dt g.a g.b g.c / (g.b + g.c)))
  congr 2 <;> unfold dt <;> (try crd) <;> field_simp; ring
lemma G6.mg (g : G6) : mg g.f = g.my.f := by
  gp g; have := g.hd
  --> this✝² : 0 < g.a;  this✝¹ : 0 < g.b;  this✝ : 0 ≤ g.c;  this : 0 < dt g.a g.b g.c
  ext y; simp only [MU.mg, fac, integral_const_mul]; /-> y : Space  ⊢ g.my.f y * ∫ (a : Space), N3 (dt g.a g.b g.c / (g.b + g.c)) (a - (pt g.x g.z + (g.c / (g.b + g.c)) • (y - pt g.X g.Z))) = g.my.f y -/ rw [N3i (by positivity), mul_one]
lemma G6.iy (g : G6) {V : F3} (h : Weight V) : ∫ p, V p.2 * g.f p = ∫ y, V y * g.my.f y := by rw [← mg_i g.r h, mg]
lemma G6.ix (g : G6) {V : F3} (h : Weight V) : ∫ p, V p.1 * g.f p = ∫ y, V y * g.sw.my.f y := by
  rw [← iy _ h, ← sw_f, ← iswap]; /-> ⊢ ∫ (p : Space × Space), V (p.2, p.1).1 * g.f (p.2, p.1) = ∫ (p : Space × Space), V p.2 * Sw g.f p -/ rfl
lemma G6.i (g : G6) : ∫ p, g.f p = g.w := by simpa [G3.i, my] using g.iy (Weight.const 1)
lemma G6.ir (g : G6) {V : F3} (h : Weight V) : ∫ p, V (p.1 - p.2) * g.f p = ∫ y, V y * g.mr.f y := by
  gp g; have := g.hd
  --> this✝² : 0 < g.a;  this✝¹ : 0 < g.b;  this✝ : 0 ≤ g.c;  this : 0 < dt g.a g.b g.c
  have e (r y) : g.f (r + y, y) = g.mr.f r * N3 (dt g.a g.b g.c/(g.a+g.b)) (y - (pt g.X g.Z - (g.b/(g.a+g.b)) • (r - pt (g.x-g.X) (g.z-g.Z)))) := by
    simp only [f, G3.f, mr, N3, N6]; rw [mul_assoc g.w, ga_mul (by positivity)]
    --> ⊢ g.w * ga (π * π * dt g.a g.b g.c) ((g.b * ‖r + y - pt g.x g.z‖ ^ 2 + g.a * ‖y - pt g.X g.Z‖ ^ 2 + g.c * ‖r + y - pt g.x g.z - (y - pt g.X g.Z)‖ ^ 2) / dt g.a g.b g.c) = g.w * ga (π * (g.a + g.b) * (π * (dt g.a g.b g.c / (g.a + g.b)))) (‖r - pt (g.x - g.X) (g.z - g.Z)‖ ^ 2 / (g.a + g.b) + ‖y - …‖ ^ 2 / (dt g.a g.b g.c / (g.a + g.b)))
    congr 2 <;> unfold dt <;> (try crd) <;> field_simp; ring
  have i : Integrable fun p : EE => V (p.1 - p.2) * g.f p := ((h.comp Onto.fst_sub_snd).mul_rapid g.r).integrable
  have j := (measurePreserving_add_prod (volume : Measure Space) volume).integrable_comp_of_integrable i
  --> j : Integrable ((fun p => V (p.1 - p.2) * g.f p) ∘ fun z => (z.1 + z.2, z.2)) (volume.prod volume)
  rw [fub' i]
  --> ⊢ ∫ (y : Space) (x : Space), V ((x, y).1 - (x, y).2) * g.f (x, y) = ∫ (y : Space), V y * g.mr.f y
  refine Eq.trans ?_ (((fub' j).symm.trans (fub j)).trans ?_)
  --> ⊢ … = ∫ (y : Space) (x : Space), ((fun p => V (p.1 - p.2) * g.f p) ∘ fun z => (z.1 + z.2, z.2)) (x, y)
  · congr 1; ext y; /-> y : Space  ⊢ ∫ (x : Space), … = ∫ (x : Space), … -/ exact (integral_add_right_eq_self _ y).symm
  --> ⊢ ∫ (x : Space) (y : Space), ((fun p => V (p.1 - p.2) * g.f p) ∘ fun z => (z.1 + z.2, z.2)) (x, y) = ∫ (y : Space), V y * g.mr.f y
  · congr 1; ext r; simp only [Function.comp, add_sub_cancel_right, e, integral_const_mul]; /-> r : Space  ⊢ V r * (g.mr.f r * ∫ (a : Space), N3 (dt g.a g.b g.c / (g.a + g.b)) (a - (pt g.X g.Z - (g.b / (g.a + g.b)) • (r - pt (g.x - g.X) (g.z - g.Z))))) = V r * g.mr.f r -/ rw [N3i (by positivity), mul_one]
def tn (g h : G3) : G6 := ⟨g.w*h.w, g.s, h.s, 0, g.x, g.z, h.x, h.z, g.hs, h.hs, le_rfl⟩
lemma tn_f (g h : G3) : (tn g h).f = ts g.f h.f := by
  have := h.hs.ne'
  --> this : h.s ≠ 0
  ext ⟨x, y⟩; rw [G6.fac]; simp [tn, ts, G3.f, G6.my, dt, this]; /-> x y : Space  ⊢ g.w * h.w * N3 h.s (y - pt h.x h.z) * N3 g.s (x - pt g.x g.z) = g.w * N3 g.s (x - pt g.x g.z) * (h.w * N3 h.s (y - pt h.x h.z)) -/ ring
def G6.mulx (g : G6) (v : G3) : G6 :=
  let s := g.a+g.c+v.s
  ⟨g.w*v.w*gs3 s (g.x-v.x) (g.z-v.z), g.a*v.s/s, g.b+g.a*g.c/s, g.c*v.s/s, v.x+v.s*(g.x-v.x)/s, v.z+v.s*(g.z-v.z)/s,
   g.X-g.c*(g.x-v.x)/s, g.Z-g.c*(g.z-v.z)/s, by {gp g; have := v.hs; positivity}, by {gp g; have := v.hs; positivity}, by {gp g; have := v.hs; positivity}⟩
def G6.mulr (g : G6) (v : G3) : G6 :=
  let s := g.a+g.b+v.s
  let x := g.x-g.X-v.x
  let z := g.z-g.Z-v.z
  ⟨g.w*v.w*gs3 s x z, g.a*v.s/s, g.b*v.s/s, g.c+g.a*g.b/s, g.x-g.a*x/s, g.z-g.a*z/s,
   g.X+g.b*x/s, g.Z+g.b*z/s, by {gp g; have := v.hs; positivity}, by {gp g; have := v.hs; positivity}, by {gp g; have := v.hs; positivity}⟩
lemma G6.mulx_f (g : G6) (v : G3) (p) : (g.mulx v).f p = g.f p * v.f p.1 := by
  gp g; have := v.hs; have := g.hd
  --> this✝³ : 0 < g.a;  this✝² : 0 < g.b;  this✝¹ : 0 ≤ g.c;  this✝ : 0 < v.s;  this : 0 < dt g.a g.b g.c
  have d : dt (g.mulx v).a (g.mulx v).b (g.mulx v).c = dt g.a g.b g.c * v.s / (g.a+g.c+v.s) := by simp only [dt, mulx]; field_simp; /-> ⊢ g.a * ((g.a + g.c + v.s) * g.b + g.a * g.c) + g.c * (g.a * v.s + ((g.a + g.c + v.s) * g.b + g.a * g.c)) = (g.a + g.c + v.s) * (g.a * g.b + g.c * (g.a + g.b)) -/ ring
  refine ga4 (by positivity) (by positivity) ?_ ?_ <;> rw [d] <;> (try dsimp +zetaDelta only [mulx]) <;> (try crd) <;> field_simp; unfold dt; grind
lemma G6.mulr_f (g : G6) (v : G3) (p) : (g.mulr v).f p = g.f p * v.f (p.1 - p.2) := by
  gp g; have := v.hs; have := g.hd
  --> this✝³ : 0 < g.a;  this✝² : 0 < g.b;  this✝¹ : 0 ≤ g.c;  this✝ : 0 < v.s;  this : 0 < dt g.a g.b g.c
  have d : dt (g.mulr v).a (g.mulr v).b (g.mulr v).c = dt g.a g.b g.c * v.s / (g.a+g.b+v.s) := by simp only [dt, mulr]; field_simp; /-> ⊢ g.a * v.s * g.b + (g.a + g.b) * ((g.a + g.b + v.s) * g.c + g.a * g.b) = (g.a + g.b + v.s) * (g.a * g.b + (g.a + g.b) * g.c) -/ ring
  refine ga4 (by positivity) (by positivity) ?_ ?_ <;> rw [d] <;> (try dsimp +zetaDelta only [mulr]) <;> (try crd) <;> field_simp; unfold dt; grind
lemma G6.ap (g : G6) (v : G3) : Ap g.f v.f = (g.mulx v).my.f := by
  rw [← mg, Ap]; congr 1; ext; /-> x✝ : Space × Space  ⊢ v.f x✝.1 * g.f x✝ = (g.mulx v).f x✝ -/ rw [mulx_f, mul_comm]
def qq (a b c x X : ℝ) := b*(x*x)+a*(X*X)+c*((x-X)*(x-X))
def n2 (x z : ℝ) := x*x+z*z
def qf (a b c x z X Z : ℝ) := b*n2 x z+a*n2 X Z+c*n2 (x-X) (z-Z)
def gs6 (a b c x z X Z : ℝ) := ga (π*π*dt a b c) (qf a b c x z X Z / dt a b c)
def ov6 (g h : G6) := g.w*h.w*gs6 (g.a+h.a) (g.b+h.b) (g.c+h.c) (g.x-h.x) (g.z-h.z) (g.X-h.X) (g.Z-h.Z)
def G6.D (g h : G6) := dt (g.a+h.a) (g.b+h.b) (g.c+h.c)
lemma G6.hD (g h : G6) : 0 < g.D h := by gp g; gp h; unfold D dt; /-> this✝⁵ : 0 < g.a;  this✝⁴ : 0 < g.b;  this✝³ : 0 ≤ g.c;  this✝² : 0 < h.a;  this✝¹ : 0 < h.b;  this✝ : 0 ≤ h.c  ⊢ 0 < (g.a + h.a) * (g.b + h.b) + (g.c + h.c) * (g.a + h.a + (g.b + h.b)) -/ positivity
def cen (ha hc a b c x X : ℝ) := (ha*(b*x+c*(x-X))+hc*(b*x+a*X))
def G6.mul (g h : G6) : G6 :=
  let a := g.a+h.a; let b := g.b+h.b; let c := g.c+h.c
  let d := dt g.a g.b g.c; let e := dt h.a h.b h.c
  have := g.hd; have := h.hd; have := g.hD h
  ⟨ov6 g h, (g.a*e+h.a*d)/g.D h, (g.b*e+h.b*d)/g.D h, (g.c*e+h.c*d)/g.D h,
   h.x+cen h.a h.c a b c (g.x-h.x) (g.X-h.X)/g.D h, h.z+cen h.a h.c a b c (g.z-h.z) (g.Z-h.Z)/g.D h,
   h.X+cen h.b h.c b a c (g.X-h.X) (g.x-h.x)/g.D h, h.Z+cen h.b h.c b a c (g.Z-h.Z) (g.z-h.z)/g.D h,
   by {gp g; gp h; positivity}, by {gp g; gp h; positivity}, by {gp g; gp h; positivity}⟩
lemma G6.mul_f (g h : G6) (p) : (g.mul h).f p = g.f p * h.f p := by
  have := g.hd; have := h.hd; have := g.hD h
  --> this✝¹ : 0 < dt g.a g.b g.c;  this✝ : 0 < dt h.a h.b h.c;  this : 0 < g.D h
  have d : dt (g.mul h).a (g.mul h).b (g.mul h).c = dt g.a g.b g.c * dt h.a h.b h.c / g.D h := by
    rw [dt]; simp only [mul]; field_simp; simp only [dt, D]; ring
  have k (x X u U : ℝ) : qq (g.a+h.a) (g.b+h.b) (g.c+h.c) x X / g.D h + qq (g.mul h).a (g.mul h).b (g.mul h).c
      (u - cen h.a h.c (g.a+h.a) (g.b+h.b) (g.c+h.c) x X/g.D h) (U - cen h.b h.c (g.b+h.b) (g.a+h.a) (g.c+h.c) X x/g.D h) / (dt g.a g.b g.c * dt h.a h.b h.c / g.D h)
      = qq g.a g.b g.c (u-x) (U-X) / dt g.a g.b g.c + qq h.a h.b h.c u U / dt h.a h.b h.c := by
    have e (v V) : qq (g.mul h).a (g.mul h).b (g.mul h).c v V / (dt g.a g.b g.c * dt h.a h.b h.c / g.D h) = qq g.a g.b g.c v V / dt g.a g.b g.c + qq h.a h.b h.c v V / dt h.a h.b h.c := by
      simp only [mul, qq]; field_simp; /-> ⊢ (g.b * dt h.a h.b h.c + h.b * dt g.a g.b g.c) * v ^ 2 + (dt h.a h.b h.c * g.a + dt g.a g.b g.c * h.a) * V ^ 2 + (dt h.a h.b h.c * g.c + dt g.a g.b g.c * h.c) * (v - V) ^ 2 = dt h.a h.b h.c * (g.b * v ^ 2 + g.a * V ^ 2 + g.c * (v - V) ^ 2) + dt g.a g.b g.c * (h.b * v ^ 2 + h.a * V ^ 2 + h.c * (v - V) ^ 2) -/ ring
    rw [e]; clear e d
    --> ⊢ … + (qq g.a g.b g.c … … / dt g.a g.b g.c + qq h.a h.b h.c (u - cen h.a h.c (g.a + h.a) (g.b + h.b) (g.c + h.c) x X / g.D h) (U - cen h.b h.c (g.b + h.b) (g.a + h.a) (g.c + h.c) X x / g.D h) / dt h.a h.b h.c) = …
    obtain ⟨p, q, rfl, rfl⟩ : ∃ p q, x = (g.a+h.a)*p+(g.c+h.c)*(p+q) ∧ X = (g.b+h.b)*q+(g.c+h.c)*(p+q) :=
      ⟨((g.b+h.b)*x+(g.c+h.c)*(x-X))/g.D h, ((g.a+h.a)*X-(g.c+h.c)*(x-X))/g.D h, by field_simp; simp only [D, dt]; ring, by field_simp; simp only [D, dt]; /-> ⊢ X * ((g.a + h.a) * (g.b + h.b) + (g.c + h.c) * (g.a + h.a + (g.b + h.b))) = (g.b + h.b) * (X * (g.a + h.a) - (g.c + h.c) * (x - X)) + (g.c + h.c) * ((g.b + h.b) * x + (g.c + h.c) * (x - X) + (X * (g.a + h.a) - (g.c + h.c) * (x - X))) -/ ring⟩
    have c1 (α γ a b c : ℝ) (z : 0 < dt a b c) : cen α γ a b c (a*p+c*(p+q)) (b*q+c*(p+q)) / dt a b c = α*p+γ*(p+q) := by
      rw [div_eq_iff z.ne', cen, dt]; /-> ⊢ α * (b * (a * p + c * (p + q)) + c * (a * p + c * (p + q) - (b * q + c * (p + q)))) + γ * (b * (a * p + c * (p + q)) + a * (b * q + c * (p + q))) = (α * p + γ * (p + q)) * (a * b + c * (a + b)) -/ ring
    have c2 (α γ a b c : ℝ) (z : 0 < dt a b c) : cen α γ b a c (b*q+c*(p+q)) (a*p+c*(p+q)) / dt a b c = α*q+γ*(p+q) := by
      rw [div_eq_iff z.ne', cen, dt]; /-> ⊢ α * (a * (b * q + c * (p + q)) + c * (b * q + c * (p + q) - (a * p + c * (p + q)))) + γ * (a * (b * q + c * (p + q)) + b * (a * p + c * (p + q))) = (α * q + γ * (p + q)) * (a * b + c * (a + b)) -/ ring
    have c3 (a b c v V w W : ℝ) (z : 0 < dt a b c) (e : w = v+(a*p+c*(p+q))) (f : W = V+(b*q+c*(p+q))) :
        qq a b c w W / dt a b c = qq a b c v V / dt a b c + (2*(v*p+V*q)+a*p^2+b*q^2+c*(p+q)^2) := by
      rw [div_add' _ _ _ z.ne', e, f]; congr 1; simp only [qq, dt]; /-> ⊢ b * ((v + (a * p + c * (p + q))) * (v + (a * p + c * (p + q)))) + a * ((V + (b * q + c * (p + q))) * (V + (b * q + c * (p + q)))) + c * ((v + (a * p + c * (p + q)) - (V + (b * q + c * (p + q)))) * (v + (a * p + c * (p + q)) - (V + (b * q + c * (p + q))))) = b * (v * v) + a * (V * V) + c * ((v - V) * (v - V)) + … * (a * b + c * (a + b)) -/ ring
    rw [D, c1 _ _ _ _ _ (g.hD h), c2 _ _ _ _ _ (g.hD h), c3 _ _ _ 0 0 _ _ (g.hD h) (zero_add _).symm (zero_add _).symm,
      c3 h.a _ _ (u-(h.a*p+h.c*(p+q))) (U-(h.b*q+h.c*(p+q))) u U h.hd (by ring) (by ring),
      c3 g.a g.b g.c (u-((g.a+h.a)*p+(g.c+h.c)*(p+q))) (U-((g.b+h.b)*q+(g.c+h.c)*(p+q))) (u-(h.a*p+h.c*(p+q))) _ g.hd (by ring) (by ring),
      show ∀ a b c, qq a b c 0 0 = 0 by simp [qq], zero_div]
    ring
  refine ga4 (by rw [← D]; positivity) (by positivity) ?_ ?_ <;> rw [d, ← D]
  --> ⊢ π * π * g.D h * (π * π * (dt g.a g.b g.c * dt h.a h.b h.c / g.D h)) = π * π * dt g.a g.b g.c * (π * π * dt h.a h.b h.c)
  · field_simp
  have k0 := k (g.x-h.x) (g.X-h.X) (p.1 0 - h.x) (p.2 0 - h.X)
  have k1 := k 0 0 (p.1 1) (p.2 1)
  --> k1 : qq (g.a + h.a) (g.b + h.b) (g.c + h.c) 0 0 / g.D h + qq (g.mul h).a (g.mul h).b (g.mul h).c (p.1.ofLp 1 - cen h.a h.c (g.a + h.a) (g.b + h.b) (g.c + h.c) 0 0 / g.D h) (p.2.ofLp 1 - cen h.b h.c (g.b + h.b) (g.a + h.a) (g.c + h.c) 0 0 / g.D h) / (dt g.a g.b g.c * dt h.a h.b h.c / g.D h) = qq g.a g.b g.c (p.1.ofLp 1 - 0) (p.2.ofLp 1 - 0) / dt g.a g.b g.c + qq h.a h.b h.c (p.1.ofLp 1) (p.2.ofLp 1) / dt h.a h.b h.c
  --> ⊢ (long)
  have k2 := k (g.z-h.z) (g.Z-h.Z) (p.1 2 - h.z) (p.2 2 - h.Z)
  generalize (g.mul h).a = A at *; generalize (g.mul h).b = B at *; generalize (g.mul h).c = C at *
  --> A B C : ℝ;  d : dt A B C = dt g.a g.b g.c * dt h.a h.b h.c / g.D h
  --> k : ∀ (x X u U : ℝ), … + qq A B C … … / … = …;  k1 : … + qq A B C … … / … = …  ⊢ (long)
  simp only [cen, qq] at k1; simp only [qq] at k0 k2; simp only [mul, qf, n2]; crd
  linear_combination k0 + k1 + k2
lemma G6.ip (g h : G6) : ip g.f h.f = ov6 g h := by simp only [MU.ip, ← mul_f, i]; rfl

def cf (s n : ℝ) := 2/√(π*s) * Numerics.boys 0 (n/s)
lemma G3.herm (g : G3) (x) : g.f x = g.w * ga (π*g.s) 0 * hermiteGauss g.s⁻¹ 0 (pt g.x g.z - x) := by
  rw [hermiteGauss_zero, f, N3e, norm_sub_rev, mul_assoc]
lemma v000 : (0 : Fin 3 → ℕ) = ![0,0,0] := by ext k; fin_cases k <;> rfl
lemma G3.cou (g : G3) (x z) : ∫ y, ‖y - pt x z‖⁻¹ * g.f y = g.w * cf g.s (n2 (g.x-x) (g.z-z)) := by
  have := g.hs
  --> this : 0 < g.s
  simp only [herm, mul_left_comm _ (g.w * _), integral_const_mul, ← one_div ‖_‖]
  --> ⊢ g.w * ga (π * g.s) 0 * ∫ (a : Space), 1 / ‖a - pt x z‖ * hermiteGauss g.s⁻¹ 0 (pt g.x g.z - a) = …
  rw [hermiteGauss_coulomb (by positivity), v000, hermiteCoulomb_zero]
  --> ⊢ g.w * ga (π * g.s) 0 * (2 * π / g.s⁻¹ * ((-2 * g.s⁻¹) ^ 0 * Numerics.boys 0 (g.s⁻¹ * ((pt g.x g.z - pt x z).ofLp 0 ^ 2 + (pt g.x g.z - pt x z).ofLp 1 ^ 2 + (pt g.x g.z - pt x z).ofLp 2 ^ 2)))) = …
  simp [cf, ga, n2, sq]; /-> ⊢ g.w * ((√(π * g.s))⁻¹ * (g.s⁻¹ * π⁻¹)) * (2 * π * g.s * Numerics.boys 0 (g.s⁻¹ * ((g.x - x) * (g.x - x) + (g.z - z) * (g.z - z)))) = g.w * (2 / √(π * g.s) * Numerics.boys 0 (((g.x - x) * (g.x - x) + (g.z - z) * (g.z - z)) / g.s)) -/ field_simp
def co3 (g h : G3) := g.w*h.w*cf (g.s+h.s) (n2 (g.x-h.x) (g.z-h.z))
lemma G6.iW (g : G6) : ∫ p, WW p * g.f p = g.w * cf (g.a+g.b) (n2 (g.x-g.X) (g.z-g.Z)) := by
  refine (g.ir (V := fun y => ‖y‖⁻¹) (by fp)).trans ?_
  --> ⊢ ∫ (y : Space), ‖y‖⁻¹ * g.mr.f y = g.w * cf (g.a + g.b) (n2 (g.x - g.X) (g.z - g.Z))
  simpa [mr] using g.mr.cou 0 0
lemma G3.co (g h : G3) : co g.f h.f = co3 g h := by rw [MU.co, ← tn_f, G6.iW]; /-> ⊢ (tn g h).w * cf ((tn g h).a + (tn g h).b) (n2 ((tn g h).x - (tn g h).X) ((tn g h).z - (tn g h).Z)) = co3 g h -/ rfl
/-- The charge whose potential is `g`. -/
def G3.ch (g : G3) : F3 := fun x => ∑ k : Fin 3, -(g.w * ga (π*g.s) 0/(4*π)) * hermiteGauss g.s⁻¹ (![![2,0,0],![0,2,0],![0,0,2]] k) (pt g.x g.z - x)
@[fun_prop] lemma G3.ch_r (g : G3) : Rapid g.ch := by
  have := g.hs; unfold ch; apply Trial.rapid; /-> this : 0 < g.s  ⊢ Trial fun x => ∑ k, -(g.w * ga (π * g.s) 0 / (4 * π)) * hermiteGauss g.s⁻¹ (![![2, 0, 0], ![0, 2, 0], ![0, 0, 2]] k) (pt g.x g.z - x) -/ fun_prop (disch := positivity)
lemma G3.co_ch (g : G3) {f} (h : Rapid f) : MU.co f g.ch = MU.ip f g.f := by
  have := g.hs
  --> this : 0 < g.s
  rw [co_eq h g.ch_r]; congr 1; ext x
  --> x : Space  ⊢ ∫ (y : Space), f x * g.ch y / ‖x - y‖ = f x * g.f x
  simp only [mul_div_assoc, integral_const_mul]; congr 1
  --> ⊢ ∫ (a : Space), g.ch a / ‖x - a‖ = g.f x
  simp only [ch, sum_div, mul_div_assoc, integral_const_mul, norm_sub_rev x, ← one_div_mul_eq_div ‖_‖ (hermiteGauss _ _ _)]
  --> ⊢ ∫ (a : Space), ∑ x_1, -(g.w * (ga (π * g.s) 0 / (4 * π))) * (1 / ‖a - x‖ * hermiteGauss g.s⁻¹ (![![2, 0, 0], ![0, 2, 0], ![0, 0, 2]] x_1) (pt g.x g.z - a)) = g.f x
  rw [integral_finsetSum _ (by intros; fun_prop (disch := positivity)), herm, hermiteGauss_zero]
  --> ⊢ ∑ i, ∫ (a : Space), -(g.w * (ga (π * g.s) 0 / (4 * π))) * (1 / ‖a - x‖ * hermiteGauss g.s⁻¹ (… i) (pt g.x g.z - a)) = g.w * ga (π * g.s) 0 * rexp (-g.s⁻¹ * ‖pt g.x g.z - x‖ ^ 2)
  simp only [integral_const_mul, hermiteGauss_coulomb (inv_pos.2 this), Fin.sum_univ_three]
  --> ⊢ -(g.w * (ga (π * g.s) 0 / (4 * π))) * (2 * π / g.s⁻¹ * hermiteCoulomb 0 g.s⁻¹ (… 0) (pt g.x g.z - x)) + -(g.w * (ga (π * g.s) 0 / (4 * π))) * (2 * π / g.s⁻¹ * hermiteCoulomb 0 g.s⁻¹ (![![2, 0, 0], ![0, 2, 0], ![0, 0, 2]] 1) (pt g.x g.z - x)) + -(g.w * (ga (π * g.s) 0 / (4 * π))) * (2 * π / g.s⁻¹ * hermiteCoulomb 0 g.s⁻¹ (![![2, 0, 0], ![0, 2, 0], ![0, 0, 2]] 2) (pt g.x g.z - x)) = …
  generalize pt g.x g.z - x = X
  --> X : Space
  --> ⊢ -(g.w * (ga (π * g.s) 0 / (4 * π))) * (2 * π / g.s⁻¹ * hermiteCoulomb 0 g.s⁻¹ … X) + -(g.w * (ga (π * g.s) 0 / (4 * π))) * (2 * π / g.s⁻¹ * hermiteCoulomb 0 g.s⁻¹ … X) + -(g.w * (ga (π * g.s) 0 / (4 * π))) * (2 * π / g.s⁻¹ * hermiteCoulomb 0 g.s⁻¹ … X) = g.w * ga (π * g.s) 0 * rexp (-g.s⁻¹ * ‖X‖ ^ 2)
  have b := boys_succ 1 (g.s⁻¹ * ‖X‖^2)
  --> b : (2 * ↑1 + 1) * Numerics.boys 1 (g.s⁻¹ * ‖X‖ ^ 2) = 2 * (g.s⁻¹ * ‖X‖ ^ 2) * Numerics.boys (1 + 1) (g.s⁻¹ * ‖X‖ ^ 2) + rexp (-(g.s⁻¹ * ‖X‖ ^ 2))
  rw [neg_mul g.s⁻¹, ← sub_eq_iff_eq_add'.2 b, ns]
  --> ⊢ … = g.w * ga (π * g.s) 0 * ((2 * ↑1 + 1) * Numerics.boys 1 (g.s⁻¹ * (X.ofLp 0 ^ 2 + X.ofLp 1 ^ 2 + X.ofLp 2 ^ 2)) - 2 * (g.s⁻¹ * (X.ofLp 0 ^ 2 + X.ofLp 1 ^ 2 + X.ofLp 2 ^ 2)) * Numerics.boys (1 + 1) (g.s⁻¹ * (X.ofLp 0 ^ 2 + X.ofLp 1 ^ 2 + X.ofLp 2 ^ 2)))
  simp [hermiteCoulomb_succ_x, hermiteCoulomb_succ_y, hermiteCoulomb_succ_z, hermiteCoulomb_zero]
  generalize Numerics.boys 1 _ = A; generalize Numerics.boys 2 _ = B
  --> A B : ℝ
  --> ⊢ -(g.w * (ga (π * g.s) 0 / (4 * π)) * (2 * π * g.s * (X.ofLp 0 * (X.ofLp 0 * ((2 * g.s⁻¹) ^ 2 * B)) + -(2 * g.s⁻¹ * A)))) + -(g.w * (ga (π * g.s) 0 / (4 * π)) * (2 * π * g.s * (X.ofLp 1 * (X.ofLp 1 * ((2 * g.s⁻¹) ^ 2 * B)) + -(2 * g.s⁻¹ * A)))) + -(g.w * (ga (π * g.s) 0 / (4 * π)) * (2 * π * g.s * (X.ofLp 2 * (X.ofLp 2 * ((2 * g.s⁻¹) ^ 2 * B)) + -(2 * g.s⁻¹ * A)))) = g.w * ga (π * g.s) 0 * ((2 + 1) * A - … * B)
  field_simp; /-> ⊢ g.w * ga (π * g.s) 0 * 2 ^ 2 * (-(2 * X.ofLp 0 ^ 2 * B + -(g.s * A)) + -(2 * B * X.ofLp 1 ^ 2 + -(g.s * A)) + -(2 * B * X.ofLp 2 ^ 2 + -(g.s * A))) = g.w * ga (π * g.s) 0 * 4 * (g.s * A * (2 + 1) - 2 * B * …) -/ ring
def ds3 (g h : G3) := ov3 g h * (6 - 4*n2 (g.x-h.x) (g.z-h.z)/(g.s+h.s))/(4*π*(g.s+h.s))
lemma G3.ip_ch (g h : G3) : MU.ip g.f h.ch = ds3 g h := by
  have a := g.hs; have b := h.hs
  --> a : 0 < g.s;  b : 0 < h.s
  have hg (l) : Trial fun x => hermiteGauss h.s⁻¹ l (pt h.x h.z - x) := by fun_prop (disch := positivity)
  have e (l) : MU.ip g.f (fun x => hermiteGauss h.s⁻¹ l (pt h.x h.z - x)) = _ :=
    (by simp only [MU.ip, herm, mul_assoc (g.w * _), integral_const_mul] : _ = g.w * ga (π*g.s) 0 * ∫ x, hermiteGauss g.s⁻¹ 0 (pt g.x g.z - x) * hermiteGauss h.s⁻¹ l (pt h.x h.z - x))
  --> e : ∀ (l : Fin 3 → ℕ), (MU.ip g.f fun x => hermiteGauss h.s⁻¹ l (pt h.x h.z - x)) = g.w * ga (π * g.s) 0 * ∫ (x : Space), hermiteGauss g.s⁻¹ 0 (pt g.x g.z - x) * hermiteGauss h.s⁻¹ l (pt h.x h.z - x)
  rw [ds3, ← G3.ip, funext h.herm]; unfold ch
  --> ⊢ (MU.ip g.f fun x => ∑ k, -(h.w * ga (π * h.s) 0 / (4 * π)) * hermiteGauss h.s⁻¹ (![![2, 0, 0], ![0, 2, 0], ![0, 0, 2]] k) (pt h.x h.z - x)) = (MU.ip g.f fun x => h.w * ga (π * h.s) 0 * hermiteGauss h.s⁻¹ 0 (pt h.x h.z - x)) * (6 - 4 * n2 (g.x - h.x) (g.z - h.z) / (g.s + h.s)) / (4 * π * (g.s + h.s))
  rw [ipF.sum' _ _ (fun _ => (hg _).rapid.const_mul _) g.r]
  --> ⊢ (∑ i, MU.ip g.f fun x => -(h.w * ga (π * h.s) 0 / (4 * π)) * hermiteGauss h.s⁻¹ (… i) (pt h.x h.z - x)) = …
  simp only [ipF.mul', e, hermiteGauss_overlap (inv_pos.2 a) (inv_pos.2 b).le, Fin.sum_univ_three, zero_add]
  rw [show g.s⁻¹ * h.s⁻¹ / (g.s⁻¹ + h.s⁻¹) = (g.s+h.s)⁻¹ by field_simp; /-> ⊢ g.s + h.s = h.s + g.s -/ ring]
  have q0 (p x) : Numerics.qm_gauss_derivative 0 p x = 1 := by rw [Numerics.qm_gauss_derivative]; /-> ⊢ (if 0 = 0 then 1 else -2 * p * if 0 = 1 then x else x * Numerics.qm_gauss_derivative (0 - 1) p x + ↑(0 - 1) * Numerics.qm_gauss_derivative (0 - 2) p x) = 1 -/ simp
  have q1 (p x) : Numerics.qm_gauss_derivative 1 p x = -2*p*x := by rw [Numerics.qm_gauss_derivative]; /-> ⊢ (if 1 = 0 then 1 else -2 * p * if 1 = 1 then x else x * Numerics.qm_gauss_derivative (1 - 1) p x + ↑(1 - 1) * Numerics.qm_gauss_derivative (1 - 2) p x) = -2 * p * x -/ simp
  have q2 (p x) : Numerics.qm_gauss_derivative 2 p x = -2*p*(x*(-2*p*x)+1) := by rw [Numerics.qm_gauss_derivative]; /-> ⊢ (if 2 = 0 then 1 else -2 * p * if 2 = 1 then x else x * Numerics.qm_gauss_derivative (2 - 1) p x + ↑(2 - 1) * Numerics.qm_gauss_derivative (2 - 2) p x) = -2 * p * (x * (-2 * p * x) + 1) -/ simp [q0, q1]
  simp only [hermiteGauss, Fin.prod_univ_three]
  generalize √_ ^ 3 = A; generalize exp _ = B; generalize ga (π*g.s) 0 = C; generalize ga _ 0 = D
  --> A B C D : ℝ  ⊢ (long)
  simp [q0, q2, n2]; field_simp; /-> ⊢ h.w * D * g.w * C * A * 2 * B * (-(2 * (g.x - h.x) ^ 2) + (g.s + h.s) + (g.s + h.s) + (-(2 * (g.z - h.z) ^ 2) + (g.s + h.s))) = h.w * D * g.w * C * A * B * ((g.s + h.s) * 6 - 4 * ((g.x - h.x) ^ 2 + (g.z - h.z) ^ 2)) -/ ring

lemma N3m {s} (h : 0 < s) (n : ℕ) : ∫ x : Space, ‖x‖^n * N3 s x = 2 * √s^n * Gamma ((n+3)/2) / √π := by
  have := integral_fun_norm_addHaar (volume : Measure Space) fun r => r^n * exp (-s⁻¹*r^2)
  --> this : ∫ (x : Space), ‖x‖ ^ n * rexp (-s⁻¹ * ‖x‖ ^ 2) = Module.finrank ℝ Space • volume.real (Metric.ball 0 1) • ∫ (y : ℝ) in Set.Ioi 0, y ^ (Module.finrank ℝ Space - 1) • (y ^ n * rexp (-s⁻¹ * y ^ 2))
  have k := integral_rpow_mul_exp_neg_mul_rpow (p := 2) (q := (2+n : ℕ)) two_pos (by linarith [(2+n).cast_nonneg (α := ℝ)]) (inv_pos.2 h)
  --> k : ∫ (x : ℝ) in Set.Ioi 0, x ^ ↑(2 + n) * rexp (-s⁻¹ * x ^ 2) = s⁻¹ ^ (-(↑(2 + n) + 1) / 2) * (1 / 2) * Gamma ((↑(2 + n) + 1) / 2)
  simp only [rpow_natCast, rpow_two, pow_add, mul_assoc (_^2 : ℝ)] at k
  --> k : ∫ (x : ℝ) in Set.Ioi 0, x ^ 2 * (x ^ n * rexp (-s⁻¹ * x ^ 2)) = …
  simp only [N3e, mul_left_comm _ (ga _ _), integral_const_mul, this, finrank_euclideanSpace_fin, smul_eq_mul, Nat.reduceSub, k]
  --> ⊢ ga (π * s) 0 * 3 • (volume.real (Metric.ball 0 1) * (s⁻¹ ^ (-(↑(2 + n) + 1) / 2) * (1 / 2) * Gamma ((↑(2 + n) + 1) / 2))) = …
  rw [show s⁻¹ ^ (-(((2+n : ℕ) : ℝ) + 1)/2) = √s^n * (s*√s) by
    rw [inv_rpow h.le, ← rpow_neg h.le, ← rp32 h, sqrt_eq_rpow, ← rpow_natCast, ← rpow_mul h.le, ← rpow_add h]; congr 1; push_cast; /-> ⊢ -(-(2 + ↑n + 1) / 2) = 1 / 2 * ↑n + 3 / 2 -/ ring,
    show (((2+n : ℕ) : ℝ) + 1) = n+3 by push_cast; /-> ⊢ 2 + ↑n + 1 = ↑n + 3 -/ ring]
  --> ⊢ ga (π * s) 0 * 3 • (volume.real (Metric.ball 0 1) * (√s ^ n * (s * √s) * (1 / 2) * Gamma ((↑n + 3) / 2))) = …
  simp [Measure.real, ga, sqrt_mul pi_pos.le, ENNReal.toReal_ofReal (show 0 ≤ π*4/3 by positivity)]; field_simp; /-> ⊢ 4 = 2 ^ 2 -/ ring
lemma G3.mom (g : G3) {x z} (a : g.x = x ∧ g.z = z) : ∫ y, ‖y - pt x z‖ * g.f y = g.w * (2*√g.s/√π) ∧ ∫ y, ‖y - pt x z‖^2 * g.f y = g.w * (3/2*g.s) := by
  have k (n) := (integral_sub_right_eq_self _ (pt x z)).trans (N3m g.hs n)
  --> k : ∀ (n : ℕ), ∫ (x_1 : Space), ‖x_1 - pt x z‖ ^ n * N3 g.s (x_1 - pt x z) ∂volume = 2 * √g.s ^ n * Gamma ((↑n + 3) / 2) / √π
  have k1 := k 1; simp only [pow_one] at k1
  --> k1 : ∫ (x_1 : Space), ‖x_1 - pt x z‖ * N3 g.s (x_1 - pt x z) ∂volume = 2 * √g.s * Gamma ((↑1 + 3) / 2) / √π
  simp only [f, a.1, a.2, mul_left_comm _ g.w, integral_const_mul, k, k1]
  --> ⊢ g.w * (2 * √g.s * Gamma ((↑1 + 3) / 2) / √π) = g.w * (2 * √g.s / √π) ∧ g.w * (2 * √g.s ^ 2 * Gamma ((↑2 + 3) / 2) / √π) = g.w * (3 / 2 * g.s)
  refine ⟨by norm_num, ?_⟩
  --> ⊢ g.w * (2 * √g.s ^ 2 * Gamma ((↑2 + 3) / 2) / √π) = g.w * (3 / 2 * g.s)
  rw [show (((2:ℕ):ℝ)+3)/2 = 1/2+1+1 by norm_num, Gamma_add_one (by norm_num), Gamma_add_one (by norm_num), Gamma_one_half_eq, sq_sqrt g.hs.le]; field_simp; /-> ⊢ g.w * g.s * (1 + 2) = g.w * g.s * 3 -/ ring
def S3 (n : ℕ) (v : ℕ → G3) : F3 := fun x => ∑ i ∈ range n, (v i).f x
def S6 (n : ℕ) (v : ℕ → G6) : F6 := fun x => ∑ i ∈ range n, (v i).f x
@[fun_prop] lemma S3_t (n v) : Trial (S3 n v) := by unfold S3; /-> ⊢ Trial fun x => ∑ i ∈ range n, (v i).f x -/ fun_prop
@[fun_prop] lemma S6_t (n v) : Trial (S6 n v) := by unfold S6; fun_prop
@[fun_prop] lemma S3_r (n v) : Rapid (S3 n v) := (S3_t n v).rapid
@[fun_prop] lemma S6_r (n v) : Rapid (S6 n v) := (S6_t n v).rapid
@[fun_prop] lemma S3_s (n v) : Slow (S3 n v) := (S3_t n v).slow
def G3.L (m : G3) (x z : ℝ) := m.s + n2 (m.x-x) (m.z-z)
lemma G3.hL (m : G3) (x z) : 0 < m.L x z := by have := m.hs; simp only [L, n2, ← sq]; /-> this : 0 < m.s  ⊢ 0 < m.s + ((m.x - x) ^ 2 + (m.z - z) ^ 2) -/ positivity
/-- The error in a Gaussian expansion of the Coulomb potential, weighted by the density `m`. -/
def cerr (m : G3) (x z : ℝ) (n : ℕ) (v : ℕ → G3) :=
  let b : G3 := ⟨|m.w| * ga (m.s/m.L x z) (-1), m.L x z, x, z, m.hL x z⟩
  b.w - 2*(∑ i ∈ range n, (b.mul (v i)).w * (2*√(b.mul (v i)).s/√π)) +
    ∑ i ∈ range n, ∑ j ∈ range n, ((b.mul (v i)).mul (v j)).w * (3/2*((b.mul (v i)).mul (v j)).s)
lemma cerr_le (m : G3) (x z n) (v : ℕ → G3) (hv : ∀ i, (v i).x = x ∧ (v i).z = z) :
    ∫ y, (1 - ‖y - pt x z‖ * S3 n v y)^2 * m.f y ≤ cerr m x z n v := by
  unfold cerr; extract_lets b
  --> b : G3
  --> ⊢ … ≤ b.w - 2 * ∑ i ∈ range n, (b.mul (v i)).w * (2 * √(b.mul (v i)).s / √π) + ∑ i ∈ range n, ∑ j ∈ range n, ((b.mul (v i)).mul (v j)).w * (3 / 2 * ((b.mul (v i)).mul (v j)).s)
  have i1 (g : G3) : Integrable fun y => ‖y - pt x z‖ * g.f y := Rapid.integrable (by fp)
  have i2 (g : G3) : Integrable fun y => ‖y - pt x z‖^2 * g.f y := Rapid.integrable (by fp)
  have c {g h : G3} (a : g.x = x ∧ g.z = z) (b : h.x = x ∧ h.z = z) : (g.mul h).x = x ∧ (g.mul h).z = z := by
    have := g.hs; have := h.hs; simp only [G3.mul, a, b]; /-> this✝ : 0 < g.s;  this : 0 < h.s  ⊢ (x * h.s + x * g.s) / (g.s + h.s) = x ∧ (z * h.s + z * g.s) / (g.s + h.s) = z -/ constructor <;> field_simp <;> ring
  have sw : Weight fun y => (1 - ‖y - pt x z‖ * S3 n v y)^2 := Slow.weight (by fp)
  have hs := m.hs; have hL := m.hL x z
  --> hs : 0 < m.s;  hL : 0 < m.L x z
  refine (integral_mono (g := fun y => (1 - ‖y - pt x z‖ * S3 n v y)^2 * b.f y) (Weight.mul_rapid (by fp) m.r).integrable (Weight.mul_rapid (by fp) b.r).integrable fun y => mul_le_mul_of_nonneg_left ?_ (sq_nonneg _)).trans_eq ?_
  --> y : Space  ⊢ m.f y ≤ b.f y
  · simp only [G3.f, b, N3]; rw [mul_assoc, ga_mul (by positivity), show m.s/m.L x z*(π*m.L x z) = π*m.s by field_simp]
    --> ⊢ m.w * ga (π * m.s) (‖y - pt m.x m.z‖ ^ 2 / m.s) ≤ |m.w| * ga (π * m.s) (-1 + ‖y - pt x z‖ ^ 2 / m.L x z)
    refine mul_le_mul (le_abs_self _) ?_ (ga_pos (by positivity) _).le (abs_nonneg _)
    --> ⊢ ga (π * m.s) (‖y - pt m.x m.z‖ ^ 2 / m.s) ≤ ga (π * m.s) (-1 + ‖y - pt x z‖ ^ 2 / m.L x z)
    unfold ga; refine div_le_div_of_nonneg_right (exp_le_exp.2 (neg_le_neg ?_)) (by positivity)
    --> ⊢ -1 + ‖y - pt x z‖ ^ 2 / m.L x z ≤ ‖y - pt m.x m.z‖ ^ 2 / m.s
    have t := pow_le_pow_left₀ (norm_nonneg _) (norm_sub_le_norm_sub_add_norm_sub y (pt m.x m.z) (pt x z)) 2
    --> t : ‖y - pt x z‖ ^ 2 ≤ (‖y - pt m.x m.z‖ + ‖pt m.x m.z - pt x z‖) ^ 2
    rw [neg_add_le_iff_le_add, div_le_iff₀ hL, show m.L x z = m.s + ‖pt m.x m.z - pt x z‖^2 by simp only [G3.L, n2]; crd; /-> ⊢ m.s + ((m.x - x) * (m.x - x) + (m.z - z) * (m.z - z)) = m.s + ((m.x - x) ^ 2 + (0 - 0) ^ 2 + (m.z - z) ^ 2) -/ ring]
    --> ⊢ ‖y - pt x z‖ ^ 2 ≤ (1 + ‖y - pt m.x m.z‖ ^ 2 / m.s) * (m.s + ‖pt m.x m.z - pt x z‖ ^ 2)
    refine t.trans ?_; generalize ‖y - pt m.x m.z‖ = a; generalize ‖pt m.x m.z - pt x z‖ = d
    --> a d : ℝ  ⊢ (a + d) ^ 2 ≤ (1 + a ^ 2 / m.s) * (m.s + d ^ 2)
    field_simp; /-> ⊢ (a + d) ^ 2 * m.s ≤ (m.s + a ^ 2) * (m.s + d ^ 2) -/ nlinarith [sq_nonneg (m.s - a*d)]
  --> ⊢ ∫ (x_1 : Space), (1 - ‖x_1 - pt x z‖ * S3 n v x_1) ^ 2 * b.f x_1 = …
  · simp only [← (G3.mom _ (c (g := b) ⟨rfl, rfl⟩ (hv _))).1, ← (G3.mom _ (c (c (g := b) ⟨rfl, rfl⟩ (hv _)) (hv _))).2, ← b.i]
    --> ⊢ … = ((∫ (x : Space), b.f x) - 2 * ∑ x_1 ∈ range n, ∫ (y : Space), ‖y - pt x z‖ * (b.mul (v x_1)).f y) + ∑ x_1 ∈ range n, ∑ x_2 ∈ range n, ∫ (y : Space), ‖y - pt x z‖ ^ 2 * ((b.mul (v x_1)).mul (v x_2)).f y
    simp (disch := intros; first | apply i1 | apply i2 | exact integrable_finsetSum _ fun _ _ => i2 _) only [← integral_finsetSum]
    --> ⊢ … = ((∫ (x : Space), b.f x) - 2 * ∫ (a : Space), ∑ i ∈ range n, ‖a - pt x z‖ * (b.mul (v i)).f a) + ∫ (a : Space), ∑ i ∈ range n, ∑ i_1 ∈ range n, ‖a - pt x z‖ ^ 2 * ((b.mul (v i)).mul (v i_1)).f a
    rw [← integral_const_mul, ← integral_sub (Rapid.integrable (by fp)) (Rapid.integrable (by fp)), ← integral_add (Rapid.integrable (by fp)) (Rapid.integrable (by fp))]
    --> ⊢ … = ∫ (a : Space), b.f a - 2 * … + …
    congr 1; ext y; simp only [G3.mul_f, ← mul_sum, ← sum_mul, S3]; /-> y : Space  ⊢ (1 - ‖y - pt x z‖ * ∑ i ∈ range n, (v i).f y) ^ 2 * b.f y = b.f y - 2 * (‖y - pt x z‖ * (b.f y * ∑ i ∈ range n, (v i).f y)) + ‖y - pt x z‖ ^ 2 * ((b.f y * ∑ i ∈ range n, (v i).f y) * ∑ i ∈ range n, (v i).f y) -/ ring
lemma coul_gen {f} (h : Test f) (g : G6) (C : Space → Space) (hC : Onto fun p : EE => p.1 - C p.2) (tC : Tempered C) {U : F6} (hU : Slow U) :
    |pot (fun p => ‖p.1 - C p.2‖⁻¹) f g.f - ip f (fun p => g.f p * U p)| ≤ √(8 * kin f f) * √(∫ p, (1 - ‖p.1 - C p.2‖ * U p)^2 * (g.mul g).f p) := by
  have w := Weight.inv_norm hC
  --> w : Weight fun x => ‖x.1 - C x.2‖⁻¹
  have cc := tC.continuous
  --> cc : Continuous C
  convert hardy6 h (g := fun p => (1 - ‖p.1 - C p.2‖ * U p) * g.f p) (by fp) C hC using 2
  --> ⊢ (… - ip f fun p => g.f p * U p) = pot (fun p => ‖p.1 - C p.2‖⁻¹) f fun p => (1 - ‖p.1 - C p.2‖ * U p) * g.f p
  · unfold pot ip; rw [← integral_sub (w.mul_rapid (by fp)).integrable (by fp)]
    --> ⊢ ∫ (a : Space × Space), ‖a.1 - C a.2‖⁻¹ * (f a * g.f a) - f a * (fun p => g.f p * U p) a = ∫ (p : Space × Space), (fun p => ‖p.1 - C p.2‖⁻¹) p * (f p * (fun p => (1 - ‖p.1 - C p.2‖ * U p) * g.f p) p)
    have : ∀ᵐ p : EE, p.1 ≠ C p.2 := (Measure.measurePreserving_swap (μ := volume) (ν := volume)).quasiMeasurePreserving.ae
      ((Measure.ae_prod_iff_ae_ae (p := fun p : EE => p.2 ≠ C p.1) (isOpen_ne_fun (by fp) (by fp)).measurableSet).2 (.of_forall fun y => volume.ae_ne (C y)))
    refine integral_congr_ae (this.mono fun p hp => ?_)
    --> p : Space × Space;  hp : p.1 ≠ C p.2  ⊢ (fun a => …) p = (fun p => …) p
    have := norm_ne_zero_iff.2 (sub_ne_zero.2 hp); dsimp only; /-> this : ‖p.1 - C p.2‖ ≠ 0  ⊢ ‖p.1 - C p.2‖⁻¹ * (f p * g.f p) - f p * (g.f p * U p) = ‖p.1 - C p.2‖⁻¹ * (f p * ((1 - ‖p.1 - C p.2‖ * U p) * g.f p)) -/ field_simp
  --> ⊢ … = nr ip fun p => (1 - ‖p.1 - C p.2‖ * U p) * g.f p
  · unfold nr ip; congr 2; ext; rw [G6.mul_f]; /-> x✝ : Space × Space  ⊢ (1 - ‖x✝.1 - C x✝.2‖ * U x✝) ^ 2 * (g.f x✝ * g.f x✝) = (fun p => (1 - ‖p.1 - C p.2‖ * U p) * g.f p) x✝ * (fun p => (1 - ‖p.1 - C p.2‖ * U p) * g.f p) x✝ -/ ring
lemma coul_x {f} (h : Test f) (g : G6) (x z n) (v : ℕ → G3) (hv : ∀ i, (v i).x = x ∧ (v i).z = z) :
    |pot (fun p => ‖p.1 - pt x z‖⁻¹) f g.f - ∑ i ∈ range n, ip f (g.mulx (v i)).f| ≤ √(8 * kin f f) * √(cerr (g.mul g).sw.my x z n v) := by
  have := coul_gen h g (fun _ => pt x z) (by fp) (by fp) (U := fun p => S3 n v p.1) (by fp)
  --> this : |pot (fun p => ‖p.1 - pt x z‖⁻¹) f g.f - ip f fun p => g.f p * S3 n v p.1| ≤ √(8 * kin f f) * √(∫ (p : Space × Space), (1 - ‖p.1 - pt x z‖ * S3 n v p.1) ^ 2 * (g.mul g).f p)
  rw [G6.ix _ (V := fun y => (1 - ‖y - pt x z‖ * S3 n v y)^2) (Slow.weight (by fp))] at this
  --> this : … ≤ √(8 * kin f f) * √(∫ (y : Space), (1 - ‖y - pt x z‖ * S3 n v y) ^ 2 * (g.mul g).sw.my.f y)
  grw [cerr_le _ x z n v hv] at this
  --> this : … ≤ √(8 * kin f f) * √(cerr (g.mul g).sw.my x z n v)
  rw [← ipF.sum' _ _ (by fp) h.rapid]; /-> ⊢ |… - ip f fun x => ∑ i ∈ range n, (g.mulx (v i)).f x| ≤ … -/ simpa only [G6.mulx_f, S3, mul_sum] using this
lemma coul_r {f} (h : Test f) (g : G6) (n) (v : ℕ → G3) (hv : ∀ i, (v i).x = 0 ∧ (v i).z = 0) :
    |pot WW f g.f - ∑ i ∈ range n, ip f (g.mulr (v i)).f| ≤ √(8 * kin f f) * √(cerr (g.mul g).mr 0 0 n v) := by
  have := coul_gen h g (fun y => y) (by fp) (by fp) (U := fun p => S3 n v (p.1 - p.2)) (by fp)
  --> this : |pot (fun p => ‖p.1 - p.2‖⁻¹) f g.f - ip f fun p => g.f p * S3 n v (p.1 - p.2)| ≤ √(8 * kin f f) * √(∫ (p : Space × Space), (1 - ‖p.1 - p.2‖ * S3 n v (p.1 - p.2)) ^ 2 * (g.mul g).f p)
  rw [G6.ir _ (V := fun y => (1 - ‖y‖ * S3 n v y)^2) (Slow.weight (by fp))] at this
  --> this : … ≤ √(8 * kin f f) * √(∫ (y : Space), (1 - ‖y‖ * S3 n v y) ^ 2 * (g.mul g).mr.f y)
  have k := cerr_le (g.mul g).mr 0 0 n v hv
  --> k : ∫ (y : Space), (1 - ‖y - pt 0 0‖ * S3 n v y) ^ 2 * (g.mul g).mr.f y ≤ cerr (g.mul g).mr 0 0 n v
  simp only [pt00, sub_zero] at k
  --> k : ∫ (y : Space), (1 - ‖y‖ * S3 n v y) ^ 2 * (g.mul g).mr.f y ≤ cerr (g.mul g).mr 0 0 n v
  grw [k] at this
  --> this : … ≤ √(8 * kin f f) * √(cerr (g.mul g).mr 0 0 n v)
  rw [← ipF.sum' _ _ (by fp) h.rapid]; unfold WW; /-> ⊢ |pot (fun p => ‖p.1 - p.2‖⁻¹) f g.f - ip f fun x => ∑ i ∈ range n, (g.mulr (v i)).f x| ≤ … -/ simpa only [G6.mulr_f, S3, mul_sum] using this
end MU
end
end

-- Module F
section
set_option maxHeartbeats 1000000
noncomputable section
namespace MU
open QM Real Finset Filter Topology
/-! Fourier estimates. -/
open scoped FourierTransform RealInnerProductSpace
section
variable {E V : Type} [NormedAddCommGroup E] [NormedSpace ℝ E] [FiniteDimensional ℝ E] [MeasureSpace E]
  [BorelSpace E] [(volume : Measure E).IsAddHaarMeasure]
  [NormedAddCommGroup V] [InnerProductSpace ℝ V] [FiniteDimensional ℝ V] [MeasurableSpace V] [BorelSpace V]
  {e : V ≃L[ℝ] E} (he : MeasurePreserving e) {f g : E → ℝ}
def ft (e : V ≃L[ℝ] E) (f : E → ℝ) : V → ℂ := 𝓕 fun v => (f (e v) : ℂ)
def RR (e : V ≃L[ℝ] E) (f g : E → ℝ) (k : V) : ℝ := ⟪ft e f k, ft e g k⟫
lemma ft_bd (k) : ‖ft e f k‖ ≤ ∫ v, ‖(f (e v) : ℂ)‖ := VectorFourier.norm_fourierIntegral_le_integral_norm _ _ _ _ _
lemma ft_mul (c k) : ft e (fun x => c * f x) k = c • ft e f k := by
  simp only [ft, fourier_eq', ← integral_smul]; congr 1; ext; simp; /-> ⊢ Complex.exp (-(2 * ↑π * ↑⟪x✝, k⟫ * Complex.I)) * (↑c * ↑(f (e x✝))) = ↑c * (Complex.exp (-(2 * ↑π * ↑⟪x✝, k⟫ * Complex.I)) * ↑(f (e x✝))) -/ ring
def sch (e : V ≃L[ℝ] E) (h : Test f) : SchwartzMap V ℂ :=
  HasCompactSupport.toSchwartzMap (f := fun v => (f (e v) : ℂ)) ((h.compact.comp_homeomorph e.toHomeomorph).comp_left Complex.ofReal_zero)
    (Complex.ofRealCLM.contDiff.comp (h.smooth.comp e.contDiff))
lemma ft_sch (h : Test f) : ft e f = ⇑(𝓕 (sch e h) : SchwartzMap V ℂ) := rfl
lemma ft_i (h : Test f) : Integrable (ft e f) := (𝓕 (sch e h)).integrable
lemma ft_pd (h : Test f) (m k) : ft e (pd (e m) f) k = (2*π*⟪k, m⟫ : ℝ) * Complex.I * ft e f k := by
  have : sch e (h.pd (e m)) = LineDeriv.lineDerivOp m (sch e h) := by
    ext v; rw [SchwartzMap.lineDerivOp_apply_eq_fderiv]
    --> v : V  ⊢ (sch e ⋯) v = (fderiv ℝ (⇑(sch e h)) v) m
    exact (congrArg (· m) (Complex.ofRealCLM.hasFDerivAt.comp v ((h.differentiable _).hasFDerivAt.comp v e.hasFDerivAt)).fderiv).symm
  have t : (inner ℝ · m).HasTemperateGrowth := ((innerSL ℝ).flip m).hasTemperateGrowth
  rw [ft_sch (h.pd _), ft_sch h, this, SchwartzMap.fourier_lineDerivOp_eq]; simp [t]; /-> ⊢ 2 * ↑π * Complex.I * (↑⟪k, m⟫ * (𝓕 (sch e h)) k) = 2 * ↑π * ↑⟪k, m⟫ * Complex.I * (𝓕 (sch e h)) k -/ ring
def Has (F : V → ℝ) (a : ℝ) := Integrable F ∧ ∫ k, F k = a
lemma Has.add {F G : V → ℝ} {a b} (h : Has F a) (k : Has G b) : Has (fun x => F x + G x) (a+b) := ⟨h.1.add k.1, by rw [integral_add h.1 k.1, h.2, k.2]⟩
lemma Has.mul {F : V → ℝ} {a} (h : Has F a) (c) : Has (fun x => c * F x) (c*a) := ⟨h.1.const_mul c, by rw [integral_const_mul, h.2]⟩
lemma Has.sum {ι : Type} (s : Finset ι) {F : ι → V → ℝ} {a : ι → ℝ} (h : ∀ i, Has (F i) (a i)) : Has (fun x => ∑ i ∈ s, F i x) (∑ i ∈ s, a i) :=
  ⟨integrable_finsetSum _ fun i _ => (h i).1, by rw [integral_finsetSum _ fun i _ => (h i).1]; /-> ⊢ ∑ i ∈ s, ∫ (a : V), F i a = ∑ i ∈ s, a i -/ exact sum_congr rfl fun i _ => (h i).2⟩
lemma Has.pos {F : V → ℝ} {a} (h : Has F a) (p : ∀ k, 0 ≤ F k) : 0 ≤ a := h.2 ▸ integral_nonneg p
lemma Has.cg {F G : V → ℝ} {a b} (h : Has F a) (p : ∀ k, F k = G k) (q : a = b) : Has G b := funext p ▸ q ▸ h
lemma Has.cs {F G : V → ℂ} {p q r : V → ℝ} {a b c} (ha : Has (fun k => p k * ⟪F k, F k⟫) a) (hb : Has (fun k => q k * ⟪F k, G k⟫) b)
    (hc : Has (fun k => r k * ⟪G k, G k⟫) c) (h : ∀ k, 0 < p k ∧ q k^2 ≤ p k * r k) : |b| ≤ √a * √c :=
  disc fun t => ((ha.add (hb.mul (2*t))).add (hc.mul (t^2))).pos fun k => by
    --> ⊢ 0 ≤ p k * ⟪F k, F k⟫ + 2 * t * (q k * ⟪F k, G k⟫) + t ^ 2 * (r k * ⟪G k, G k⟫)
    have := real_inner_self_nonneg (x := p k • F k + (t * q k) • G k)
    --> this : 0 ≤ ⟪p k • F k + (t * q k) • G k, p k • F k + (t * q k) • G k⟫
    simp only [real_inner_add_add_self, real_inner_smul_left, real_inner_smul_right] at this
    --> this : 0 ≤ p k * (p k * ⟪F k, F k⟫) + 2 * (t * q k * (p k * ⟪F k, G k⟫)) + t * q k * (t * q k * ⟪G k, G k⟫)
    refine nonneg_of_mul_nonneg_right ?_ (h k).1
    --> ⊢ 0 ≤ p k * (p k * ⟪F k, F k⟫ + 2 * t * (q k * ⟪F k, G k⟫) + t ^ 2 * (r k * ⟪G k, G k⟫))
    linarith [mul_le_mul_of_nonneg_right (h k).2 (mul_nonneg (sq_nonneg t) (real_inner_self_nonneg (x := G k)))]
include he
lemma cint (h : Integrable f) : Integrable fun v => (f (e v) : ℂ) := (he.integrable_comp_of_integrable h).ofReal
lemma ft_c (h : Integrable f) : Continuous (ft e f) := VectorFourier.fourierIntegral_continuous continuous_fourierChar continuous_inner (cint he h)
lemma ft_add (h : Integrable f) (j : Integrable g) (k) : ft e (fun x => f x + g x) k = ft e f k + ft e g k := by
  simp only [ft, Complex.ofReal_add]
  --> ⊢ 𝓕 (fun v => ↑(f (e v)) + ↑(g (e v))) k = 𝓕 (fun v => ↑(f (e v))) k + 𝓕 (fun v => ↑(g (e v))) k
  exact congrFun (VectorFourier.fourierIntegral_add (L := innerₗ V) continuous_fourierChar continuous_inner (cint he h) (cint he j)) k
lemma pars (h : Trial f) (i : Integrable (ft e f)) (j : Integrable g) : Has (RR e f g) (ip f g) := by
  have I : Integrable fun k => inner ℂ (ft e g k) (ft e f k) :=
    i.mul_bdd (Complex.continuous_conj.comp (ft_c he j)).aestronglyMeasurable (.of_forall fun k => (RCLike.norm_conj _).trans_le (ft_bd k))
  have r (k) : RCLike.re (inner ℂ (ft e g k) (ft e f k)) = RR e f g k := by simp [RR, mul_comm]
  refine Has.cg ⟨I.re, integral_re I⟩ r ?_
  --> ⊢ RCLike.re (∫ (x : V), inner ℂ (ft e g x) (ft e f x)) = ip f g
  have s : ∫ k, inner ℂ (ft e g k) (ft e f k) = ∫ x, inner ℂ (g (e x) : ℂ) (𝓕⁻ (ft e f) x) := by
    have := VectorFourier.integral_sesq_fourierIntegral_eq_neg_flip (innerSL ℂ (E := ℂ)) (L := innerₗ V) continuous_fourierChar continuous_inner (cint he j) i
    --> this : ∫ (ξ : V), ((innerSL ℂ) (VectorFourier.fourierIntegral 𝐞 volume (innerₗ V) (fun v => ↑(g (e v))) ξ)) (ft e f ξ) ∂volume = ∫ (x : V), ((innerSL ℂ) ↑(g (e x))) (VectorFourier.fourierIntegral 𝐞 volume (-(innerₗ V).flip) (ft e f) x) ∂volume
    rw [flip_innerₗ] at this; /-> this : … = ∫ (x : V), ((innerSL ℂ) ↑(g (e x))) (VectorFourier.fourierIntegral 𝐞 volume (-innerₗ V) (ft e f) x) ∂volume -/ exact this
  have c := h.continuous
  --> c : Continuous[PseudoMetricSpace.toUniformSpace.toTopologicalSpace, _] f
  have v (x) : 𝓕⁻ (ft e f) x = f (e x) := (cint he h.integrable).fourierInv_fourier_eq i (by fun_prop)
  rw [s, ip, ← he.integral_comp e.toHomeomorph.measurableEmbedding]
  --> ⊢ RCLike.re (∫ (x : V), inner ℂ (↑(g (e x))) (𝓕⁻ (ft e f) x)) = ∫ (x : V), f (e x) * g (e x) ∂volume
  simp only [v, RCLike.inner_apply, Complex.conj_ofReal, ← Complex.ofReal_mul, integral_complex_ofReal]; /-> ⊢ RCLike.re ↑(∫ (x : V), f (e x) * g (e x)) = ∫ (x : V), f (e x) * g (e x) ∂volume -/ rfl
lemma pars_d (h : Test f) (j : Trial g) (m) : Has (fun k => 4*π^2*⟪k, m⟫^2 * RR e f g k) (dd (e m) f g) := by
  have t := (h.pd (e m)).pd (e m)
  --> t : Test (pd (e m) (pd (e m) f))
  refine ((pars he t.trial (ft_i t) j.integrable).mul (-1)).cg (fun k => ?_) ?_
  --> k : V  ⊢ -1 * RR e (pd (e m) (pd (e m) f)) g k = 4 * π ^ 2 * ⟪k, m⟫ ^ 2 * RR e f g k
  · simp only [RR]; rw [ft_pd (h.pd _), ft_pd h]; generalize ft e f k = a; simp; /-> a : ℂ  ⊢ (ft e g k).im * (2 * π * ⟪k, m⟫ * (2 * π * ⟪k, m⟫ * a.im)) + (ft e g k).re * (2 * π * ⟪k, m⟫ * (2 * π * ⟪k, m⟫ * a.re)) = 4 * π ^ 2 * ⟪k, m⟫ ^ 2 * ((ft e g k).re * a.re + (ft e g k).im * a.im) -/ ring
  --> ⊢ -1 * ip (pd (e m) (pd (e m) f)) g = dd (e m) f g
  · rw [neg_one_mul]; /-> ⊢ -ip (pd (e m) (pd (e m) f)) g = dd (e m) f g -/ exact (by_parts (h.pd _).tempered j _).symm
end
def ph (k x : Space) : ℂ := Complex.exp ((-2*π*⟪x, k⟫ : ℝ) * Complex.I)
lemma N3ft {s} (h : 0 < s) (P k : Space) : ∫ x, ph k x * N3 s (x - P) = ph k P * exp (-π^2*s*‖k‖^2) := by
  have b : 0 < ((s⁻¹ : ℝ) : ℂ).re := inv_pos.2 h
  have := GaussianFourier.integral_cexp_neg_mul_sq_norm_add b (-2*π*Complex.I) k
  --> this : ∫ (v : Space), Complex.exp (-↑s⁻¹ * ↑‖v‖ ^ 2 + -2 * ↑π * Complex.I * ↑⟪k, v⟫) = (↑π / ↑s⁻¹) ^ (↑(Module.finrank ℝ Space) / 2) * Complex.exp ((-2 * ↑π * Complex.I) ^ 2 * ↑‖k‖ ^ 2 / (4 * ↑s⁻¹))
  rw [← integral_add_right_eq_self _ P]
  --> ⊢ ∫ (x : Space), ph k (x + P) * ↑(N3 s (x + P - P)) ∂volume = ph k P * ↑(rexp (-π ^ 2 * s * ‖k‖ ^ 2))
  refine Eq.trans ?_ ((congrArg (ph k P * ga (π*s) 0 * ·) this).trans ?_)
  --> ⊢ … = ph k P * ↑(ga (π * s) 0) * ∫ (v : Space), Complex.exp (-↑s⁻¹ * ↑‖v‖ ^ 2 + -2 * ↑π * Complex.I * ↑⟪k, v⟫)
  · rw [← integral_const_mul]; congr 1; ext x
    --> x : Space
    --> ⊢ ph k (x + P) * ↑(N3 s (x + P - P)) = ph k P * ↑(ga (π * s) 0) * Complex.exp (-↑s⁻¹ * ↑‖x‖ ^ 2 + -2 * ↑π * Complex.I * ↑⟪k, x⟫)
    simp only [add_sub_cancel_right, N3e, ph, inner_add_left, real_inner_comm k, inner_add_right]; push_cast
    --> ⊢ Complex.exp (-2 * ↑π * (↑⟪k, x⟫ + ↑⟪k, P⟫) * Complex.I) * (↑(ga (π * s) 0) * Complex.exp (-(↑s)⁻¹ * ↑‖x‖ ^ 2)) = Complex.exp (-2 * ↑π * ↑⟪k, P⟫ * Complex.I) * ↑(ga (π * s) 0) * Complex.exp (-(↑s)⁻¹ * ↑‖x‖ ^ 2 + -2 * ↑π * Complex.I * ↑⟪k, x⟫)
    rw [mul_left_comm, mul_right_comm _ (ga _ _ : ℂ), ← Complex.exp_add, ← Complex.exp_add]; /-> ⊢ ↑(ga (π * s) 0) * Complex.exp (-2 * ↑π * (↑⟪k, x⟫ + ↑⟪k, P⟫) * Complex.I + -(↑s)⁻¹ * ↑‖x‖ ^ 2) = Complex.exp (-2 * ↑π * ↑⟪k, P⟫ * Complex.I + …) * ↑(ga (π * s) 0) -/ ring_nf
  --> ⊢ ph k P * ↑(ga (π * s) 0) * ((↑π / ↑s⁻¹) ^ (↑(Module.finrank ℝ Space) / 2) * Complex.exp ((-2 * ↑π * Complex.I) ^ 2 * ↑‖k‖ ^ 2 / (4 * ↑s⁻¹))) = …
  · have p := mul_pos pi_pos h
    --> p : 0 < π * s
    have e : (π / (s⁻¹ : ℝ) : ℂ) ^ (Module.finrank ℝ Space / 2 : ℂ) = ((π*s)^(3/2:ℝ) : ℝ) := by rw [Complex.ofReal_cpow p.le]; /-> ⊢ (↑π / ↑s⁻¹) ^ (↑(Module.finrank ℝ Space) / 2) = ↑(π * s) ^ ↑(3 / 2) -/ simp
    rw [e, mul_assoc, ← mul_assoc (ga _ _ : ℂ), ← Complex.ofReal_mul, show ga (π*s) 0 * (π*s)^(3/2:ℝ) = 1 by rw [rp32 p]; simp [ga]; field_simp]
    --> ⊢ ph k P * (↑1 * …) = …
    push_cast; rw [one_mul]; congr 2; simp only [mul_pow, Complex.I_sq, div_eq_mul_inv, mul_inv, inv_inv]; /-> ⊢ (-2) ^ 2 * ↑π ^ 2 * -1 * ↑‖k‖ ^ 2 * (4⁻¹ * ↑s) = -↑π ^ 2 * ↑s * ↑‖k‖ ^ 2 -/ ring
def e3 : Space ≃L[ℝ] Space := .refl ℝ _
lemma he3 : MeasurePreserving e3 := .id _
lemma smear {f : F3} (h : Test f) {t} (ht : 0 < t) :
    let I := ∫ p : EE, ts f f p * N3 t (p.1 - p.2)
    0 ≤ I ∧ ip f f ≤ I + t/4 * ∫ x, gradSq f x := by
  intro I
  --> I : ℝ  ⊢ 0 ≤ I ∧ ip f f ≤ I + t / 4 * ∫ (x : Space), gradSq f x
  have n : Trial (N3 t) := by convert (G3.mk 1 t 0 0 ht).t using 1; ext; /-> x✝ : Space  ⊢ N3 t x✝ = { w := 1, s := t, x := 0, z := 0, hs := ht }.f x✝ -/ simp [G3.f]
  let g : F3 := MeasureTheory.convolution f (N3 t) (ContinuousLinearMap.mul ℝ ℝ) volume
  have e (k) : RR e3 f g k = exp (-π^2*t*‖k‖^2) * RR e3 f f k := by
    rw [RR, RR, ← real_inner_smul_right]; congr 1
    --> ⊢ ft e3 g k = rexp (-π ^ 2 * t * ‖k‖ ^ 2) • ft e3 f k
    have a : ft e3 (N3 t) k = exp (-π^2*t*‖k‖^2) := by
      have := N3ft ht 0 k; simp only [sub_zero] at this
      --> this : ∫ (x : Space), ph k x * ↑(N3 t x) = ph k 0 * ↑(rexp (-π ^ 2 * t * ‖k‖ ^ 2))
      rw [ft, fourier_eq']; /-> ⊢ ∫ (v : Space), Complex.exp (↑(-2 * π * ⟪v, k⟫) * Complex.I) • ↑(N3 t (e3 v)) = ↑(rexp (-π ^ 2 * t * ‖k‖ ^ 2)) -/ exact this.trans (by simp [ph])
    rw [Complex.real_smul, ← a, mul_comm]
    --> ⊢ ft e3 g k = ft e3 f k * ft e3 (N3 t) k
    refine Eq.trans ?_ (fourier_mul_convolution_eq (cint he3 h.integrable) (cint he3 n.integrable) k)
    --> ⊢ ft e3 g k = 𝓕 (MeasureTheory.convolution (fun v => ↑(f (e3 v))) (fun v => ↑(N3 t (e3 v))) (ContinuousLinearMap.mul ℂ ℂ) volume) k
    unfold ft; refine congrArg (fun f : Space → ℂ => 𝓕 f k) ?_; ext x; /-> x : Space  ⊢ ↑(g (e3 x)) = MeasureTheory.convolution (fun v => ↑(f (e3 v))) (fun v => ↑(N3 t (e3 v))) (ContinuousLinearMap.mul ℂ ℂ) volume x -/ simp [g, e3, MeasureTheory.convolution, ← integral_complex_ofReal]
  have A : Has _ I := (pars he3 (g := g) h.trial (ft_i h) (h.integrable.integrable_convolution _ n.integrable)).cg e (by
    --> ⊢ ip f g = I
    have := n.slow
    --> this : Slow (N3 t)
    simp only [I]; rw [fub (Rapid.integrable (by fp))]; /-> ⊢ ip f g = ∫ (x : Space) (y : Space), ts f f (x, y) * N3 t ((x, y).1 - (x, y).2) -/ simp [ip, g, MeasureTheory.convolution, ts, mul_assoc, integral_const_mul])
  --> A : Has (fun k => rexp (-π ^ 2 * t * ‖k‖ ^ 2) * RR e3 f f k) I
  have r (k) : 0 ≤ RR e3 f f k := real_inner_self_nonneg
  refine ⟨A.pos fun k => mul_nonneg (exp_pos _).le (r k), ?_⟩
  --> ⊢ ip f f ≤ I + t / 4 * ∫ (x : Space), gradSq f x
  have := ((A.add ((Has.sum univ fun j => pars_d he3 h h.trial (unit j)).mul (t/4))).add ((pars he3 h.trial (ft_i h) h.integrable).mul (-1))).pos fun k => by
    --> k : Space
    --> ⊢ 0 ≤ rexp (-π ^ 2 * t * ‖k‖ ^ 2) * RR e3 f f k + t / 4 * ∑ i, 4 * π ^ 2 * ⟪k, unit i⟫ ^ 2 * RR e3 f f k + -1 * RR e3 f f k
    have := mul_le_mul_of_nonneg_right (add_one_le_exp (-π^2*t*‖k‖^2)) (r k)
    --> this : (-π ^ 2 * t * ‖k‖ ^ 2 + 1) * RR e3 f f k ≤ rexp (-π ^ 2 * t * ‖k‖ ^ 2) * RR e3 f f k
    generalize exp _ = u at *; rw [ns] at this
    --> u : ℝ
    --> this : (-π ^ 2 * t * (k.ofLp 0 ^ 2 + k.ofLp 1 ^ 2 + k.ofLp 2 ^ 2) + 1) * RR e3 f f k ≤ u * RR e3 f f k
    --> ⊢ 0 ≤ u * RR e3 f f k + t / 4 * ∑ i, 4 * π ^ 2 * ⟪k, unit i⟫ ^ 2 * RR e3 f f k + -1 * RR e3 f f k
    simp only [Fin.sum_univ_three, QM.unit, EuclideanSpace.inner_single_right, conj_trivial]; /-> ⊢ 0 ≤ u * RR e3 f f k + t / 4 * (4 * π ^ 2 * (1 * k.ofLp 0) ^ 2 * RR e3 f f k + 4 * π ^ 2 * (1 * k.ofLp 1) ^ 2 * RR e3 f f k + 4 * π ^ 2 * (1 * k.ofLp 2) ^ 2 * RR e3 f f k) + -1 * RR e3 f f k -/ linarith
  --> this : 0 ≤ I + t / 4 * ∑ i, dd (e3 (unit i)) f f + -1 * ip f f
  rw [show ∫ x, gradSq f x = ∑ j, dd (e3 (unit j)) f f by simp only [gradSq, sq]; exact integral_finsetSum _ (by fp)]; /-> ⊢ ip f f ≤ I + t / 4 * ∑ j, dd (e3 (unit j)) f f -/ linarith
abbrev V6 := WithLp 2 EE
def e6 : V6 ≃L[ℝ] EE := WithLp.prodContinuousLinearEquiv 2 ℝ _ _
lemma he6 : MeasurePreserving e6 := WithLp.volume_preserving_ofLp _ _
def TT (k : V6) := 2*π^2*(‖k.fst‖^2+‖k.snd‖^2)
lemma TT0 (k) : 0 ≤ TT k := by unfold TT; /-> ⊢ 0 ≤ 2 * π ^ 2 * (‖WithLp.fst k‖ ^ 2 + ‖WithLp.snd k‖ ^ 2) -/ positivity
lemma pars_k {f g} (h : Test f) (j : Trial g) : Has (fun k => TT k * RR e6 f g k) (kin f g) := by
  refine (((Has.sum univ fun i => pars_d he6 h j (.toLp 2 (unit i, 0))).add (Has.sum univ fun i => pars_d he6 h j (.toLp 2 (0, unit i)))).mul 2⁻¹).cg (fun k => ?_) (div_eq_inv_mul _ _).symm
  --> k : V6
  --> ⊢ 2⁻¹ * (∑ i, 4 * π ^ 2 * ⟪k, WithLp.toLp 2 (unit i, 0)⟫ ^ 2 * RR e6 f g k + ∑ i, 4 * π ^ 2 * ⟪k, WithLp.toLp 2 (0, unit i)⟫ ^ 2 * RR e6 f g k) = TT k * RR e6 f g k
  simp [TT, ns, Fin.sum_univ_three, QM.unit, EuclideanSpace.inner_single_right]; ring
lemma G6.ft (g : G6) (k : V6) : ft e6 g.f k = g.w * (ph k.fst (pt g.x g.z) * ph k.snd (pt g.X g.Z) *
    exp (-π^2*(g.a*‖k.fst‖^2+g.b*‖k.snd‖^2+g.c*‖k.fst+k.snd‖^2))) := by
  gp g; have := g.hd
  --> this✝² : 0 < g.a;  this✝¹ : 0 < g.b;  this✝ : 0 ≤ g.c;  this : 0 < dt g.a g.b g.c
  have : MU.ft e6 g.f k = ∫ p : EE, ph k.snd p.2 * ph k.fst p.1 * g.f p := by
    rw [MU.ft, fourier_eq', ← he6.integral_comp e6.toHomeomorph.measurableEmbedding]; congr 1; ext v
    --> v : V6
    --> ⊢ Complex.exp (↑(-2 * π * ⟪v, k⟫) * Complex.I) • ↑(g.f (e6 v)) = ph (WithLp.snd k) (e6 v).2 * ph (WithLp.fst k) (e6 v).1 * ↑(g.f (e6 v))
    simp only [ph, ← Complex.exp_add, smul_eq_mul]; congr 2; simp [e6]; /-> ⊢ -(2 * ↑π * (↑⟪WithLp.fst v, WithLp.fst k⟫ + ↑⟪WithLp.snd v, WithLp.snd k⟫) * Complex.I) = -(2 * ↑π * ↑⟪WithLp.snd v, WithLp.snd k⟫ * Complex.I) + -(2 * ↑π * ↑⟪WithLp.fst v, WithLp.fst k⟫ * Complex.I) -/ ring
  rw [this]; generalize k.fst = a; generalize k.snd = b
  --> a b : Space
  --> ⊢ ∫ (p : Space × Space), ph b p.2 * ph a p.1 * ↑(g.f p) = ↑g.w * (ph a (pt g.x g.z) * ph b (pt g.X g.Z) * ↑(rexp (-π ^ 2 * (g.a * ‖a‖ ^ 2 + g.b * ‖b‖ ^ 2 + g.c * ‖a + b‖ ^ 2))))
  refine (integral_prod_symm _ (g.r.integrable.ofReal.bdd_mul (c := 1) (Continuous.aestronglyMeasurable (by unfold ph; /-> ⊢ Continuous fun x => Complex.exp (↑(-2 * π * ⟪x.2, b⟫) * Complex.I) * Complex.exp (↑(-2 * π * ⟪x.1, a⟫) * Complex.I) -/ fun_prop))
    (.of_forall fun p => by simp only [ph, norm_mul, Complex.norm_exp_ofReal_mul_I]; simp))).trans ?_
  --> ⊢ ∫ (y : Space) (x : Space), ph b (x, y).2 * ph a (x, y).1 * ↑(g.f (x, y)) = …
  change ∫ y, ∫ x, ph b y * ph a x * (g.f (x, y) : ℂ) = _
  --> ⊢ ∫ (y : Space) (x : Space), ph b y * ph a x * ↑(g.f (x, y)) = …
  simp only [fac, Complex.ofReal_mul, mul_mul_mul_comm (ph b _) (ph a _) (g.my.f _ : ℂ), integral_const_mul]
  --> ⊢ ∫ (y : Space), ph b y * ↑(g.my.f y) * ∫ (a_1 : Space), ph a a_1 * ↑(N3 (dt g.a g.b g.c / (g.b + g.c)) (a_1 - (pt g.x g.z + (g.c / (g.b + g.c)) • (y - pt g.X g.Z)))) = …
  simp only [N3ft (show 0 < dt g.a g.b g.c/(g.b+g.c) by positivity)]
  --> ⊢ ∫ (y : Space), ph b y * ↑(g.my.f y) * (ph a … * ↑(rexp (-π ^ 2 * (dt g.a g.b g.c / (g.b + g.c)) * ‖a‖ ^ 2))) = …
  set r := g.c/(g.b+g.c) with hr
  --> ⊢ ∫ (y : Space), ph b y * ↑(g.my.f y) * (ph a (pt g.x g.z + r • (y - pt g.X g.Z)) * …) = …
  have p (y) : ph b y * ph a (pt g.x g.z + r • (y - pt g.X g.Z)) = ph a (pt g.x g.z - r • pt g.X g.Z) * ph (b + r • a) y := by
    simp only [ph, ← Complex.exp_add, inner_add_left, inner_add_right, inner_sub_left, real_inner_smul_left, real_inner_smul_right]; push_cast; congr 1; /-> ⊢ -2 * ↑π * ↑⟪y, b⟫ * Complex.I + -2 * ↑π * (↑⟪pt g.x g.z, a⟫ + ↑r * (↑⟪y, a⟫ - ↑⟪pt g.X g.Z, a⟫)) * Complex.I = -2 * ↑π * (↑⟪pt g.x g.z, a⟫ - ↑r * ↑⟪pt g.X g.Z, a⟫) * Complex.I + -2 * ↑π * (↑⟪y, b⟫ + ↑r * ↑⟪y, a⟫) * Complex.I -/ ring
  have e : exp (-π^2*(g.a*‖a‖^2+g.b*‖b‖^2+g.c*‖a+b‖^2)) = exp (-π^2*(dt g.a g.b g.c/(g.b+g.c))*‖a‖^2) * exp (-π^2*(g.b+g.c)*‖b + r • a‖^2) := by
    rw [← exp_add, hr, dt]; congr 1; crd; field_simp; ring
  rw [e]; generalize exp (-π^2*(dt g.a g.b g.c/(g.b+g.c))*‖a‖^2) = u
  --> u : ℝ
  --> ⊢ ∫ (y : Space), ph b y * ↑(g.my.f y) * (… * ↑u) = ↑g.w * (… * ↑(u * rexp (-π ^ 2 * (g.b + g.c) * ‖b + r • a‖ ^ 2)))
  refine Eq.trans ?_ ((congrArg (g.w * u * ph a (pt g.x g.z - r • pt g.X g.Z) * ·) (N3ft g.my.hs (pt g.X g.Z) (b + r • a))).trans ?_)
  --> ⊢ … = ↑g.w * ↑u * ph a (pt g.x g.z - r • pt g.X g.Z) * ∫ (x : Space), ph (b + r • a) x * ↑(N3 g.my.s (x - pt g.X g.Z))
  · rw [← integral_const_mul]; congr 1; ext y; simp only [G3.f, my, Complex.ofReal_mul]
    --> y : Space
    --> ⊢ ph b y * (↑g.w * ↑(N3 (g.b + g.c) (y - pt g.X g.Z))) * … = … * (ph (b + r • a) y * ↑(N3 (g.b + g.c) (y - pt g.X g.Z)))
    linear_combination (g.w * u * N3 (g.b+g.c) (y - pt g.X g.Z) : ℂ) * p y
  --> ⊢ ↑g.w * ↑u * ph a (pt g.x g.z - r • pt g.X g.Z) * (ph (b + r • a) (pt g.X g.Z) * ↑(rexp (-π ^ 2 * g.my.s * ‖b + r • a‖ ^ 2))) = …
  · have := p (pt g.X g.Z); simp only [sub_self, smul_zero, add_zero] at this
    --> this : ph b (pt g.X g.Z) * ph a (pt g.x g.z) = ph a (pt g.x g.z - r • pt g.X g.Z) * ph (b + r • a) (pt g.X g.Z)
    simp only [my, Complex.ofReal_mul]; /-> ⊢ … * (ph (b + r • a) (pt g.X g.Z) * ↑(rexp …)) = ↑g.w * (ph a (pt g.x g.z) * ph b (pt g.X g.Z) * (↑u * ↑(rexp (-π ^ 2 * (g.b + g.c) * ‖b + r • a‖ ^ 2)))) -/ linear_combination (-g.w * u * (exp (-π^2*(g.b+g.c)*‖b + r • a‖^2) : ℝ) : ℂ) * this
lemma G6.fth (g : G6) (t k) : MU.ft e6 (g.heat t).f k = exp (-(|t|/2 * TT k)) • MU.ft e6 g.f k := by
  simp only [ft, heat, Complex.real_smul]; rw [mul_left_comm (exp _ : ℂ), mul_left_comm (exp _ : ℂ), ← Complex.ofReal_mul, ← exp_add, TT]; congr 4; /-> ⊢ -π ^ 2 * ((g.a + |t|) * ‖WithLp.fst k‖ ^ 2 + (g.b + |t|) * ‖WithLp.snd k‖ ^ 2 + g.c * ‖WithLp.fst k + WithLp.snd k‖ ^ 2) = -(|t| / 2 * (2 * π ^ 2 * (‖WithLp.fst k‖ ^ 2 + ‖WithLp.snd k‖ ^ 2))) + -π ^ 2 * (g.a * ‖WithLp.fst k‖ ^ 2 + g.b * ‖WithLp.snd k‖ ^ 2 + g.c * ‖WithLp.fst k + WithLp.snd k‖ ^ 2) -/ ring
def G6.et (g : G6) := min g.a g.b / 2
lemma G6.he (g : G6) : 0 < g.et := by gp g; unfold et; /-> this✝² : 0 < g.a;  this✝¹ : 0 < g.b;  this✝ : 0 ≤ g.c  ⊢ 0 < min g.a g.b / 2 -/ positivity
def G6.cool (g : G6) : G6 := ⟨g.w, g.a-g.et, g.b-g.et, g.c, g.x, g.z, g.X, g.Z, by {unfold et; linarith [g.ha, min_le_left g.a g.b]}, by {unfold et; linarith [g.hb, min_le_right g.a g.b]}, g.hc⟩
lemma G6.ftc (g : G6) (k) : MU.ft e6 g.f k = exp (-(g.et/2 * TT k)) • MU.ft e6 g.cool.f k := by
  have : g.cool.heat g.et = g := by simp [cool, heat, abs_of_pos g.he]
  simpa only [this, abs_of_pos g.he] using g.cool.fth g.et k
lemma G6.fti (g : G6) : Integrable (MU.ft e6 g.f) := by
  have := g.he
  --> this : 0 < g.et
  have i := (Trial.gaussian (Proper.id (E := Space)) (a := g.et*π^2) (by positivity))
  --> i : Trial fun x => rexp (-(g.et * π ^ 2) * ‖x‖ ^ 2)
  have j := he6.integrable_comp_of_integrable (i.tensor i).integrable
  --> j : Integrable ((fun x => rexp (-(g.et * π ^ 2) * ‖x.1‖ ^ 2) * rexp (-(g.et * π ^ 2) * ‖x.2‖ ^ 2)) ∘ ⇑e6) volume
  refine (j.ofReal.mul_bdd (ft_c he6 g.cool.r.integrable).aestronglyMeasurable (.of_forall ft_bd)).congr (.of_forall fun k => ?_)
  --> k : V6
  --> ⊢ (fun x => ↑(((fun x => rexp (-(g.et * π ^ 2) * ‖x.1‖ ^ 2) * rexp (-(g.et * π ^ 2) * ‖x.2‖ ^ 2)) ∘ ⇑e6) x) * MU.ft e6 g.cool.f x) k = MU.ft e6 g.f k
  rw [g.ftc, Complex.real_smul]; simp only [Function.comp, ← exp_add]; congr 3; simp [TT, e6]; /-> ⊢ -(g.et * π ^ 2 * ‖WithLp.fst k‖ ^ 2) + -(g.et * π ^ 2 * ‖WithLp.snd k‖ ^ 2) = -(g.et / 2 * (2 * π ^ 2 * (‖WithLp.fst k‖ ^ 2 + ‖WithLp.snd k‖ ^ 2))) -/ ring
def G6.fe (g : G6) := 4/(g.et*g.et) * √(ov6 g.cool g.cool)
lemma G6.fd (g : G6) {f} (h : Test f) {t} (ht : 0 < t) : |kin f g.f - 2/t * (MU.ip f g.f - MU.ip f (g.heat t).f)| ≤ nr MU.ip f * (t * g.fe) := by
  have he := g.he
  --> he : 0 < g.et
  have P (g : G6) := pars he6 h.trial (ft_i h) g.r.integrable
  --> P : ∀ (g : G6), Has (RR e6 f g.f) (MU.ip f g.f)
  have := Has.cs (p := fun _ => 1) (b := kin f g.f - 2/t * (MU.ip f g.f - MU.ip f (g.heat t).f))
    (q := fun k => (TT k - 2/t*(1 - exp (-(t/2*TT k)))) * exp (-(g.et/2 * TT k))) ((pars he6 h.trial (ft_i h) h.integrable).mul 1)
    (((pars_k h g.t).add (((P g).add ((P (g.heat t)).mul (-1))).mul (-2/t))).cg (fun k => by
      --> k : V6
      --> ⊢ TT k * RR e6 f g.f k + -2 / t * (RR e6 f g.f k + -1 * RR e6 f (g.heat t).f k) = (TT k - 2 / t * (1 - rexp (-(t / 2 * TT k)))) * rexp (-(g.et / 2 * TT k)) * ⟪MU.ft e6 f k, MU.ft e6 g.cool.f k⟫
      simp only [RR, fth, g.ftc, real_inner_smul_right, abs_of_pos ht]; ring) (by ring))
    ((pars he6 g.cool.t g.cool.fti g.cool.r.integrable).mul ((t*(4/(g.et*g.et)))^2)) fun k => ⟨one_pos, by
      --> k : V6
      --> ⊢ ((TT k - 2 / t * (1 - rexp (-(t / 2 * TT k)))) * rexp (-(g.et / 2 * TT k))) ^ 2 ≤ 1 * (t * (4 / (g.et * g.et))) ^ 2
      have T0 := TT0 k; generalize TT k = T at *
      --> T : ℝ;  T0 : 0 ≤ T
      --> ⊢ ((T - 2 / t * (1 - rexp (-(t / 2 * T)))) * rexp (-(g.et / 2 * T))) ^ 2 ≤ 1 * (t * (4 / (g.et * g.et))) ^ 2
      have x0 : 0 ≤ t/2*T := by positivity
      rw [one_mul, show T - 2/t*(1 - exp (-(t/2*T))) = 2/t*(exp (-(t/2*T)) - (-(t/2*T) + 1)) by field_simp; /-> ⊢ T * t - 2 * (1 - rexp (-(T * t / 2))) = 2 * rexp (-(T * t / 2)) - (-(T * t) + 2) -/ ring]
      --> ⊢ (2 / t * (rexp (-(t / 2 * T)) - (-(t / 2 * T) + 1)) * rexp (-(g.et / 2 * T))) ^ 2 ≤ (t * (4 / (g.et * g.et))) ^ 2
      have a := sub_nonneg.2 (add_one_le_exp (-(t/2*T)))
      --> a : 0 ≤ rexp (-(t / 2 * T)) - (-(t / 2 * T) + 1)
      have b : exp (-(t/2*T)) - (-(t/2*T) + 1) ≤ (t/2*T)^2 := by
        generalize t/2*T = x at *
        --> x : ℝ;  x0 : 0 ≤ x;  a : 0 ≤ rexp (-x) - (-x + 1)  ⊢ rexp (-x) - (-x + 1) ≤ x ^ 2
        rw [sub_le_iff_le_add, exp_neg, inv_le_iff_one_le_mul₀ (exp_pos _)]
        --> ⊢ 1 ≤ (x ^ 2 + (-x + 1)) * rexp x
        linarith [mul_le_mul_of_nonneg_left (add_one_le_exp x) (show 0 ≤ x^2+(-x+1) by nlinarith), pow_nonneg x0 3]
      refine pow_le_pow_left₀ (by positivity) ?_ 2
      --> ⊢ 2 / t * (rexp (-(t / 2 * T)) - (-(t / 2 * T) + 1)) * rexp (-(g.et / 2 * T)) ≤ t * (4 / (g.et * g.et))
      grw [b]; rw [exp_neg, mul_inv_le_iff₀ (exp_pos _)]
      --> ⊢ 2 / t * (t / 2 * T) ^ 2 ≤ t * (4 / (g.et * g.et)) * rexp (g.et / 2 * T)
      grw [← pow_div_factorial_le_exp (g.et/2*T) (by positivity) 2]
      --> ⊢ 2 / t * (t / 2 * T) ^ 2 ≤ t * (4 / (g.et * g.et)) * ((g.et / 2 * T) ^ 2 / ↑(Nat.factorial 2))
      apply le_of_eq; norm_num; field_simp; /-> ⊢ 2 ^ 2 * T ^ 2 = T ^ 2 * 4 -/ ring⟩
  --> this : |kin f g.f - 2 / t * (MU.ip f g.f - MU.ip f (g.heat t).f)| ≤ √(1 * MU.ip f f) * √((t * (4 / (g.et * g.et))) ^ 2 * MU.ip g.cool.f g.cool.f)
  rwa [one_mul, sqrt_mul (sq_nonneg _), sqrt_sq (by positivity), G6.ip, mul_assoc] at this
def kr (a b c x z X Z : ℝ) := ((3*(a+b+2*c) + 2*(n2 x z + n2 X Z)) - 2*(a+b+2*c)*qf a b c x z X Z/dt a b c)/dt a b c
lemma G6.kin (g h : G6) : kin g.f h.f = ov6 g h * kr (g.a+h.a) (g.b+h.b) (g.c+h.c) (g.x-h.x) (g.z-h.z) (g.X-h.X) (g.Z-h.Z) := by
  have D := g.hD h; unfold G6.D at D
  --> D : 0 < dt (g.a + h.a) (g.b + h.b) (g.c + h.c)
  obtain ⟨F, A⟩ := g.t.exists_approximates
  --> F : ℕ → Space × Space → ℝ;  A : Approximates F g.f
  have b (t) (ht : 0 < t) := le_of_tendsto_of_tendsto' ((kinB.lim1 A h.t).sub (((ipB.lim1 A h.t).sub (ipB.lim1 A (h.heat t).t)).const_mul (2/t))).abs
    ((ipB.lim A A).sqrt.mul_const (t*h.fe)) fun n => h.fd (A.test n) ht
  --> b : ∀ (t : ℝ), 0 < t → |MU.kin g.f h.f - 2 / t * (MU.ip g.f h.f - MU.ip g.f (h.heat t).f)| ≤ √(MU.ip g.f g.f) * (t * h.fe)
  generalize √_ = C at b
  --> C : ℝ
  --> b : ∀ (t : ℝ), 0 < t → |MU.kin g.f h.f - 2 / t * (MU.ip g.f h.f - MU.ip g.f (h.heat t).f)| ≤ C * (t * h.fe)
  simp only [G6.ip, ov6, heat, ← add_assoc] at b ⊢
  --> b : ∀ (t : ℝ), 0 < t → |MU.kin g.f h.f - 2 / t * (g.w * h.w * gs6 (g.a + h.a) (g.b + h.b) (g.c + h.c) (g.x - h.x) (g.z - h.z) (g.X - h.X) (g.Z - h.Z) - g.w * h.w * gs6 (g.a + h.a + |t|) (g.b + h.b + |t|) (g.c + h.c) (g.x - h.x) (g.z - h.z) (g.X - h.X) (g.Z - h.Z))| ≤ C * (t * h.fe)
  --> ⊢ MU.kin g.f h.f = g.w * h.w * gs6 (g.a + h.a) (g.b + h.b) (g.c + h.c) (g.x - h.x) (g.z - h.z) (g.X - h.X) (g.Z - h.Z) * …
  generalize g.a+h.a = a at *; generalize g.b+h.b = b' at *; generalize g.c+h.c = c at *
  --> a b' c : ℝ;  D : 0 < dt a b' c
  --> b : ∀ (t : ℝ), 0 < t → |MU.kin g.f h.f - 2 / t * (g.w * h.w * gs6 a b' c (g.x - h.x) (g.z - h.z) (g.X - h.X) (g.Z - h.Z) - g.w * h.w * gs6 (a + |t|) (b' + |t|) c (g.x - h.x) (g.z - h.z) (g.X - h.X) (g.Z - h.Z))| ≤ C * (t * h.fe)
  --> ⊢ MU.kin g.f h.f = g.w * h.w * gs6 a b' c (g.x - h.x) (g.z - h.z) (g.X - h.X) (g.Z - h.Z) * kr a b' c (g.x - h.x) (g.z - h.z) (g.X - h.X) (g.Z - h.Z)
  generalize g.x-h.x = x at *; generalize g.z-h.z = z at *; generalize g.X-h.X = X at *; generalize g.Z-h.Z = Z at *
  --> x z X Z : ℝ
  --> b : ∀ (t : ℝ), 0 < t → |MU.kin g.f h.f - 2 / t * (g.w * h.w * gs6 a b' c x z X Z - g.w * h.w * gs6 (a + |t|) (b' + |t|) c x z X Z)| ≤ C * (t * h.fe)
  --> ⊢ MU.kin g.f h.f = g.w * h.w * gs6 a b' c x z X Z * kr a b' c x z X Z
  have i (a : ℝ) := (hasDerivAt_id' (0:ℝ)).const_add a
  --> i : ∀ (a : ℝ), HasDerivAt (fun x => a + x) 1 0
  have d1 : HasDerivAt (fun t => dt (a+t) (b'+t) c) _ 0 := ((i a).fun_mul (i b')).fun_add (((i a).fun_add (i b')).const_mul c)
  --> d1 : HasDerivAt (fun t => dt (a + t) (b' + t) c) (1 * (b' + 0) + (a + 0) * 1 + c * (1 + 1)) 0
  have d2 : HasDerivAt (fun t => qf (a+t) (b'+t) c x z X Z) _ 0 := (((i b').mul_const _).fun_add ((i a).mul_const _)).add_const _
  --> d2 : HasDerivAt (fun t => qf (a + t) (b' + t) c x z X Z) (1 * n2 x z + 1 * n2 X Z) 0
  have d3 := d1.const_mul (π*π)
  --> d3 : HasDerivAt (fun y => π * π * dt (a + y) (b' + y) c) (π * π * (1 * (b' + 0) + (a + 0) * 1 + c * (1 + 1))) 0
  have d4 : HasDerivAt (fun t => gs6 (a+t) (b'+t) c x z X Z) _ 0 := (d2.fun_div d1 (by simp only [add_zero]; positivity)).fun_neg.exp.fun_div
    (d3.fun_mul (d3.sqrt (by simp only [add_zero]; positivity))) (by simp only [add_zero]; /-> ⊢ π * π * dt a b' c * √(π * π * dt a b' c) ≠ 0 -/ positivity)
  have := le_of_tendsto_of_tendsto ((d4.tendsto_slope_zero_right.const_mul (2*g.w*h.w)).const_add (MU.kin g.f h.f)).abs
    ((((show Continuous fun t => C*(t*h.fe) by fun_prop).tendsto 0)).mono_left nhdsWithin_le_nhds)
    (eventually_nhdsWithin_of_forall fun t (ht : 0 < t) => by
      --> t : ℝ;  ht : 0 < t
      --> ⊢ (fun x_1 => |MU.kin g.f h.f + 2 * g.w * h.w * x_1⁻¹ • (gs6 (a + (0 + x_1)) (b' + (0 + x_1)) c x z X Z - gs6 (a + 0) (b' + 0) c x z X Z)|) t ≤ (fun t => C * (t * h.fe)) t
      refine le_of_eq_of_le ?_ (b t ht); simp only [zero_add, add_zero, smul_eq_mul, abs_of_pos ht]; congr 1; /-> ⊢ MU.kin g.f h.f + 2 * g.w * h.w * (t⁻¹ * (gs6 (a + t) (b' + t) c x z X Z - gs6 a b' c x z X Z)) = MU.kin g.f h.f - 2 / t * (g.w * h.w * gs6 a b' c x z X Z - g.w * h.w * gs6 (a + t) (b' + t) c x z X Z) -/ ring)
  simp only [zero_mul, mul_zero, abs_nonpos_iff, add_zero] at this
  rw [eq_neg_of_add_eq_zero_left this, gs6, ga, kr]
  have p : 0 < π*π*dt a b' c := by positivity
  have s := sq_sqrt p.le; have := sqrt_pos.2 p
  --> s : √(π * π * dt a b' c) ^ 2 = π * π * dt a b' c;  this : 0 < √(π * π * dt a b' c)  ⊢ (long)
  generalize √(π*π*dt a b' c) = r at *; generalize exp _ = u
  --> r : ℝ
  --> this✝ : MU.kin g.f h.f + 2 * g.w * h.w * ((rexp (-(qf a b' c x z X Z / dt a b' c)) * -(((1 * n2 x z + 1 * n2 X Z) * dt a b' c - qf a b' c x z X Z * (1 * b' + a * 1 + c * (1 + 1))) / dt a b' c ^ 2) * (π * π * dt a b' c * r) - rexp (-(qf a b' c x z X Z / dt a b' c)) * (π * π * (1 * b' + a * 1 + c * (1 + 1)) * r + π * π * dt a b' c * (π * π * (1 * b' + a * 1 + c * (1 + 1)) / (2 * r)))) / (π * π * dt a b' c * r) ^ 2) = 0
  --> s : r ^ 2 = π * π * dt a b' c;  this : 0 < r;  u : ℝ  ⊢ (long)
  field_simp; simp only [s]; /-> ⊢ -(g.w * h.w * u * (-(2 * ((n2 x z + n2 X Z) * dt a b' c - qf a b' c x z X Z * (b' + a + c * (1 + 1))) * (π * π * dt a b' c)) - dt a b' c * (b' + a + c * (1 + 1)) * (2 * (π * π * dt a b' c) + dt a b' c * π ^ 2))) = g.w * h.w * u * (π * π * dt a b' c) * (dt a b' c * (3 * (a + b' + 2 * c) + 2 * (n2 x z + n2 X Z)) - 2 * qf a b' c x z X Z * (a + b' + 2 * c)) -/ ring
inductive GS : (ℝ → F6) → Prop
  | one (g : G6) : GS fun t => (g.heat t).f
  | mul (c : ℝ) {f} : GS f → GS fun t p => c * f t p
  | add {f g} : GS f → GS g → GS fun t p => f t p + g t p
lemma GS.sum (s : Finset ℕ) (f : ℕ → ℝ → F6) (h : ∀ i, GS (f i)) : GS fun t p => ∑ i ∈ s, f i t p := by
  induction s using Finset.cons_induction with
  --> ⊢ GS fun t p => ∑ i ∈ ∅, f i t p
  | empty => simpa using (h 0).mul 0
  --> a : ℕ;  ha : a ∉ s;  ih : GS fun t p => ∑ i ∈ s, f i t p  ⊢ GS fun t p => ∑ i ∈ cons a s ha, f i t p
  | cons a s ha ih => simp only [sum_cons]; /-> ⊢ GS fun t p => f a t p + ∑ i ∈ s, f i t p -/ exact (h a).add ih
lemma GS.sy (g : G6) : GS fun t => Sy (g.heat t).f := by
  unfold Sy; simp only [G6.sw_f, G6.mi_f]
  --> ⊢ GS fun t p => 4⁻¹ * ((g.heat t).f p + (g.heat t).sw.f p + (g.heat t).mi.f p + (g.heat t).sw.mi.f p)
  exact ((((GS.one g).add (.one g.sw)).add (.one g.mi)).add (.one g.sw.mi)).mul _
lemma GS.ok {R} (h : GS R) (t) : Trial (R t) ∧ Integrable (ft e6 (R t)) ∧ ∀ k, ft e6 (R t) k = exp (-(|t|/2 * TT k)) • ft e6 (R 0) k := by
  induction h generalizing t with
  --> g : G6
  --> ⊢ Trial ((fun t => (g.heat t).f) t) ∧ Integrable (ft e6 ((fun t => (g.heat t).f) t)) volume ∧ ∀ (k : V6), ft e6 ((fun t => (g.heat t).f) t) k = rexp (-(|t| / 2 * TT k)) • ft e6 ((fun t => (g.heat t).f) 0) k
  | one g => exact ⟨G6.t _, G6.fti _, by simpa only [G6.heat0] using g.fth t⟩
  --> c : ℝ;  a✝ : GS f✝
  --> a : ∀ (t : ℝ), Trial (f✝ t) ∧ Integrable (ft e6 (f✝ t)) volume ∧ ∀ (k : V6), ft e6 (f✝ t) k = rexp (-(|t| / 2 * TT k)) • ft e6 (f✝ 0) k
  --> ⊢ Trial ((fun t p => c * f✝ t p) t) ∧ Integrable (ft e6 ((fun t p => c * f✝ t p) t)) volume ∧ ∀ (k : V6), ft e6 ((fun t p => c * f✝ t p) t) k = rexp (-(|t| / 2 * TT k)) • ft e6 ((fun t p => c * f✝ t p) 0) k
  | mul c _ a => exact ⟨(a t).1.const_mul c, ((a t).2.1.smul c).congr (.of_forall fun k => (ft_mul c k).symm), fun k => by
      --> k : V6
      simp only [ft_mul, (a t).2.2, smul_comm c]⟩
  | add _ _ a b =>
    --> a✝¹ : GS f✝;  a✝ : GS g✝
    --> a : ∀ (t : ℝ), Trial (f✝ t) ∧ Integrable (ft e6 (f✝ t)) volume ∧ ∀ (k : V6), ft e6 (f✝ t) k = rexp (-(|t| / 2 * TT k)) • ft e6 (f✝ 0) k
    --> b : ∀ (t : ℝ), Trial (g✝ t) ∧ Integrable (ft e6 (g✝ t)) volume ∧ ∀ (k : V6), ft e6 (g✝ t) k = rexp (-(|t| / 2 * TT k)) • ft e6 (g✝ 0) k
    --> ⊢ Trial ((fun t p => f✝ t p + g✝ t p) t) ∧ Integrable (ft e6 ((fun t p => f✝ t p + g✝ t p) t)) volume ∧ ∀ (k : V6), ft e6 ((fun t p => f✝ t p + g✝ t p) t) k = rexp (-(|t| / 2 * TT k)) • ft e6 ((fun t p => f✝ t p + g✝ t p) 0) k
    have e (t) := ft_add he6 (a t).1.integrable (b t).1.integrable
    --> e : ∀ (t : ℝ) (k : V6), ft e6 (fun x => f✝ t x + g✝ t x) k = ft e6 (f✝ t) k + ft e6 (g✝ t) k
    exact ⟨(a t).1.add (b t).1, ((a t).2.1.add (b t).2.1).congr (.of_forall fun k => (e t k).symm), fun k => by
      --> k : V6
      simp only [e, (a t).2.2, (b t).2.2, smul_add]⟩
lemma GS.bd {R} (h : GS R) {f} (hf : Test f) {κ} (hκ : 0 < κ) (n) (w t : ℕ → ℝ)
    (H : ∀ T, 0 ≤ T → 1 ≤ (T+κ) * ∑ j ∈ range n, w j * exp (-(|t j| * T))) :
    |ip f (R 0)| ≤ √(AA κ f) * √(∑ j ∈ range n, w j * ip (R (t j)) (R (t j))) := by
  refine Has.cs (F := ft e6 f) (G := ft e6 (R 0)) (p := fun k => TT k + κ) (q := fun _ => 1) (r := fun k => ∑ j ∈ range n, w j * exp (-(|t j| * TT k)))
    (((pars_k hf hf.trial).add ((pars he6 hf.trial (ft_i hf) hf.integrable).mul κ)).cg (fun k => (add_mul _ _ _).symm) rfl)
    ((pars he6 hf.trial (ft_i hf) (h.ok 0).1.integrable).cg (fun k => (one_mul _).symm) rfl)
    ((Has.sum _ fun j => (pars he6 (h.ok (t j)).1 (h.ok _).2.1 (h.ok (t j)).1.integrable).mul (w j)).cg (fun k => ?_) rfl)
    fun k => ⟨by linarith [TT0 k], by simpa using H _ (TT0 k)⟩
  --> k : V6
  --> ⊢ ∑ i ∈ range n, w i * RR e6 (R (t i)) (R (t i)) k = (∑ j ∈ range n, w j * rexp (-(|t j| * TT k))) * ⟪ft e6 (R 0) k, ft e6 (R 0) k⟫
  rw [sum_mul]; congr! 1 with j
  --> j : ℕ;  a✝ : j ∈ range n
  --> ⊢ w j * RR e6 (R (t j)) (R (t j)) k = w j * rexp (-(|t j| * TT k)) * ⟪ft e6 (R 0) k, ft e6 (R 0) k⟫
  rw [RR, (h.ok _).2.2, real_inner_smul_left, real_inner_smul_right, ← mul_assoc (exp _), ← exp_add, mul_assoc]; congr 3; /-> ⊢ -(|t j| / 2 * TT k) + -(|t j| / 2 * TT k) = -(|t j| * TT k) -/ ring

lemma smear' (f z : F3) (t) : ∫ p : EE, ts (fun x => z x * f x) (fun x => z x * f x) p * N3 t (p.1 - p.2) = ip (ts f f) fun p => ts z z p * N3 t (p.1 - p.2) := by
  congr 1; ext; simp only [ts]; /-> x✝ : Space × Space  ⊢ z x✝.1 * f x✝.1 * (z x✝.2 * f x✝.2) * N3 t (x✝.1 - x✝.2) = f x✝.1 * f x✝.2 * (z x✝.1 * z x✝.2 * N3 t (x✝.1 - x✝.2)) -/ ring
def zk (g h : G3) (t : ℝ) (ht : 0 < t) := (tn g h).mulr ⟨1, t, 0, 0, ht⟩
lemma zk_f (g h t ht) : (zk g h t ht).f = fun p => ts g.f h.f p * N3 t (p.1 - p.2) := by
  ext; rw [zk, G6.mulr_f, tn_f]; /-> x✝ : Space × Space  ⊢ ts g.f h.f x✝ * { w := 1, s := t, x := 0, z := 0, hs := ht }.f (x✝.1 - x✝.2) = ts g.f h.f x✝ * N3 t (x✝.1 - x✝.2) -/ simp [G3.f]
def G3.top (g : G3) := g.w * ga (π*g.s) 0
lemma G3.fe (g : G3) : g.f = fun x => g.top * exp (-g.s⁻¹ * ‖x - pt g.x g.z‖^2) := by ext; /-> x✝ : Space  ⊢ g.f x✝ = g.top * rexp (-g.s⁻¹ * ‖x✝ - pt g.x g.z‖ ^ 2) -/ rw [f, N3e, top, mul_assoc]
lemma zk_le (g : G3) (t ht) {f} (h : Test f) : (1 - 3/2*t/g.s) * ∫ x, (g.mul g).f x * f x^2 ≤
    ip (ts f f) (zk g g t ht).f + t/4*g.top^2 * ∫ x, gradSq f x := by
  have s := g.sm; have hs := g.hs
  --> s : ContDiff ℝ (↑⊤) g.f;  hs : 0 < g.s
  have a := (smear (h.smooth_mul s) ht).2
  --> a : (ip (fun x => g.f x * f x) fun x => g.f x * f x) ≤ (∫ (p : Space × Space), ts (fun x => g.f x * f x) (fun x => g.f x * f x) p * N3 t (p.1 - p.2)) + t / 4 * ∫ (x : Space), gradSq (fun x => g.f x * f x) x
  rw [smear', ← zk_f g g t ht] at a
  --> a : … ≤ ip (ts f f) (zk g g t ht).f + …
  have d0 := s.differentiable (by simp)
  --> d0 : Differentiable ℝ g.f
  have d (k) : pd (unit k) g.f = fun x => -2/g.s * (x k - pt g.x g.z k) * g.f x := by
    ext x; rw [g.fe, pd_const_mul, pd_exp (by crd; fun_prop), pd_const_mul, pd_norm_sq]; /-> x : Space  ⊢ g.top * (rexp (-g.s⁻¹ * ‖x - pt g.x g.z‖ ^ 2) * (-g.s⁻¹ * (2 * (x.ofLp k - (pt g.x g.z).ofLp k)))) = … * (fun x => g.top * rexp (-g.s⁻¹ * ‖x - pt g.x g.z‖ ^ 2)) x -/ ring
  have d2 (k x) : pd (unit k) (pd (unit k) g.f) x = ((2/g.s * (x k - pt g.x g.z k))^2 - 2/g.s) * g.f x := by
    rw [d, pd_mul (by fun_prop) (d0 x), pd_const_mul, pd_sub (by fun_prop) (by fun_prop), pd_coord, pd_const, d]; simp; /-> ⊢ -2 / g.s * g.f x + -2 / g.s * (x.ofLp k - (pt g.x g.z).ofLp k) * (-2 / g.s * (x.ofLp k - (pt g.x g.z).ofLp k) * g.f x) = … -/ ring
  have b (k) : ∫ x, pd (unit k) (fun y => g.f y * f y) x^2 ≤ g.top^2 * (∫ x, pd (unit k) f x^2) + 2/g.s * ∫ x, (g.mul g).f x * f x^2 := by
    rw [integral_pd_mul_sq s h, sub_eq_add_neg, ← integral_neg]; simp only [← integral_const_mul, d2]
    --> ⊢ (∫ (x : Space), g.f x ^ 2 * pd (unit k) f x ^ 2) + ∫ (a : Space), -(g.f a * (((2 / g.s * (a.ofLp k - (pt g.x g.z).ofLp k)) ^ 2 - 2 / g.s) * g.f a) * f a ^ 2) ≤ (∫ (a : Space), g.top ^ 2 * pd (unit k) f a ^ 2) + ∫ (a : Space), 2 / g.s * ((g.mul g).f a * f a ^ 2)
    refine add_le_add (integral_mono (Rapid.integrable (by fp)) (by fp) fun x => mul_le_mul_of_nonneg_right ?_ (sq_nonneg _))
      (integral_mono (Rapid.integrable (by fp)) (Rapid.integrable (by fp)) fun x => ?_)
    --> x : Space  ⊢ g.f x ^ 2 ≤ g.top ^ 2
    · rw [g.fe, mul_pow]; /-> ⊢ g.top ^ 2 * rexp (-g.s⁻¹ * ‖x - pt g.x g.z‖ ^ 2) ^ 2 ≤ g.top ^ 2 -/ exact mul_le_of_le_one_right (sq_nonneg _) (pow_le_one₀ (exp_pos _).le (exp_le_one_iff.2 (by rw [neg_mul, neg_nonpos]; /-> ⊢ 0 ≤ g.s⁻¹ * ‖x - pt g.x g.z‖ ^ 2 -/ positivity)))
    --> x : Space
    --> ⊢ -(g.f x * (((2 / g.s * (x.ofLp k - (pt g.x g.z).ofLp k)) ^ 2 - 2 / g.s) * g.f x) * f x ^ 2) ≤ 2 / g.s * ((g.mul g).f x * f x ^ 2)
    · simp only [G3.mul_f]; /-> ⊢ … ≤ 2 / g.s * (g.f x * g.f x * f x ^ 2) -/ linarith [sq_nonneg (2/g.s * (x k - pt g.x g.z k) * g.f x * f x)]
  have G (f) (h : Test f) : ∫ x, gradSq f x = ∑ k, ∫ x, pd (unit k) f x^2 := integral_finsetSum _ (by fp)
  rw [G _ (h.smooth_mul s), show ip (fun x => g.f x * f x) (fun x => g.f x * f x) = ∫ x, (g.mul g).f x * f x^2 by
    unfold ip; congr 1; ext; rw [G3.mul_f]; ring] at a
  --> a : ∫ (x : Space), (g.mul g).f x * f x ^ 2 ≤ ip (ts f f) (zk g g t ht).f + t / 4 * ∑ k, ∫ (x : Space), pd (unit k) (fun x => g.f x * f x) x ^ 2
  rw [G _ h]; simp only [Fin.sum_univ_three] at a ⊢
  --> a : … ≤ ip (ts f f) (zk g g t ht).f + t / 4 * (((∫ (x : Space), pd (unit 0) (fun x => g.f x * f x) x ^ 2) + ∫ (x : Space), pd (unit 1) (fun x => g.f x * f x) x ^ 2) + ∫ (x : Space), pd (unit 2) (fun x => g.f x * f x) x ^ 2)
  --> ⊢ … ≤ ip (ts f f) (zk g g t ht).f + t / 4 * g.top ^ 2 * (((∫ (x : Space), pd (unit 0) f x ^ 2) + ∫ (x : Space), pd (unit 1) f x ^ 2) + ∫ (x : Space), pd (unit 2) f x ^ 2)
  linear_combination a + t/4 * (b 0 + b 1 + b 2)
lemma ip_Sy {f : F3} (h : Test f) {Z} (hZ : Trial Z) : ip (ts f f) (Sy Z) = (ip (ts f f) Z + ip (ts f f) (Mi Z))/2 := by
  have e (Z) : ip (ts f f) (Sw Z) = ip (ts f f) Z := by rw [← ipI.1, (FR.one h).Sw]; /-> ⊢ ip (ts f f) (Sw (Sw Z)) = ip (ts f f) Z -/ rfl
  rw [ipB.sy (ts_t h h).trial hZ, show Mi (Sw Z) = Sw (Mi Z) from rfl, e, e]; /-> ⊢ 4⁻¹ * (ip (ts f f) Z + ip (ts f f) Z + ip (ts f f) (Mi Z) + ip (ts f f) (Mi Z)) = … -/ ring
lemma PS.sy {Z} (h : PS Z) (hZ : Trial Z) : PS (Sy Z) := fun f hf => by
  --> ⊢ 0 ≤ ip (ts f f) (Sy Z)
  rw [ip_Sy hf hZ, ← ipI.2 _ (Mi Z), MiMi]
  --> ⊢ 0 ≤ (ip (ts f f) Z + ip (Mi (ts f f)) Z) / 2
  exact div_nonneg (add_nonneg (h f hf) (h _ (hf.comp (.isometry mir) mir.contDiff))) two_pos.le
lemma PS.sum (s : Finset ℕ) (Z : ℕ → F6) (r : ∀ i, Rapid (Z i)) (h : ∀ i, PS (Z i)) : PS fun p => ∑ i ∈ s, Z i p := fun f hf => by
  --> ⊢ 0 ≤ ip (ts f f) fun p => ∑ i ∈ s, Z i p
  rw [ipF.sum' _ _ r (by fp)]; /-> ⊢ 0 ≤ ∑ i ∈ s, ip (ts f f) (Z i) -/ exact sum_nonneg fun i _ => h i f hf
lemma zk_ps (n) (v : ℕ → G3) (t ht) : PS fun p => ∑ i ∈ range n, ∑ j ∈ range n, (zk (v i) (v j) t ht).f p := fun f h => by
  --> ⊢ 0 ≤ ip (ts f f) fun p => ∑ i ∈ range n, ∑ j ∈ range n, (zk (v i) (v j) t ht).f p
  have := (smear (h.smooth_mul (ContDiff.sum (s := range n) fun i _ => (v i).sm)) ht).1
  --> this : 0 ≤ ∫ (p : Space × Space), ts (fun x => (∑ i ∈ range n, (v i).f x) * f x) (fun x => (∑ i ∈ range n, (v i).f x) * f x) p * N3 t (p.1 - p.2)
  rw [smear'] at this; /-> this : 0 ≤ ip (ts f f) fun p => ts (fun x => ∑ i ∈ range n, (v i).f x) (fun x => ∑ i ∈ range n, (v i).f x) p * N3 t (p.1 - p.2) -/ simpa only [zk_f, ts, ← sum_mul, ← mul_sum] using this
end MU
end
end

-- Module D
section
set_option maxHeartbeats 1000000
noncomputable section
namespace MU
open QM Real Finset Filter Topology
/-! Correlated Gaussians are limits of finite rank kernels. -/
open Smoothing
def Sep (F : F6) := ∀ f g, Test f → Test g → FR fun p => f p.1 * g p.2 * F p + f p.2 * g p.1 * F (p.2, p.1)
lemma FR.cg {f g} (h : FR f) (e : ∀ p, f p = g p) : FR g := funext e ▸ h
lemma Sep.const (c : ℝ) : Sep fun _ => c := fun f g a b =>
  (((FR.one (a.add b)).add (((FR.one a).add (.one b)).mul (-1))).mul c).cg fun p => by simp only [ts]; /-> ⊢ c * ((f p.1 + g p.1) * (f p.2 + g p.2) + -1 * (f p.1 * f p.2 + g p.1 * g p.2)) = f p.1 * g p.2 * c + f p.2 * g p.1 * c -/ ring
lemma Sep.sum {ι : Type} (s : Finset ι) (F : ι → F6) (h : ∀ i, Sep (F i)) : Sep fun p => ∑ i ∈ s, F i p := fun f g a b =>
  (FR.sum s _ fun i => h i f g a b).cg fun p => by simp only [mul_sum, sum_add_distrib]
lemma Sep.mul {F} (h : Sep F) {u v : F3} (hu : ContDiff ℝ (⊤ : ℕ∞) u) (hv : ContDiff ℝ (⊤ : ℕ∞) v) : Sep fun p => u p.1 * v p.2 * F p := fun f g a b =>
  (h _ _ (a.mul_smooth hu) (b.mul_smooth hv)).cg fun p => by ring
lemma Sep.cg {f g} (h : Sep f) (e : ∀ p, f p = g p) : Sep g := funext e ▸ h
def ex (n : ℕ) (t : ℝ) := ∑ i ∈ range n, t^i / i.factorial
lemma ex_d (n t) : HasDerivAt (ex (n+1)) (ex n t) t := by
  refine (HasDerivAt.fun_sum fun i _ => (hasDerivAt_pow i t).div_const (i.factorial : ℝ)).congr_deriv ?_
  rw [sum_range_succ', ex]; simp [Nat.factorial_succ]; congr! 1; field_simp
lemma taylor {c q t w : F6} (hc : Test c) (c0 : c 0 = 1) (sq : ContDiff ℝ (⊤ : ℕ∞) q) (st : ContDiff ℝ (⊤ : ℕ∞) t) (tq : Tempered q) (tt : Tempered t)
    (cw : Continuous w) (hw : ∀ p, |t p| ≤ w p) (r : Rapid fun p => exp (q p + w p)) (tr : Trial fun p => exp (q p) * exp (t p)) :
    Approximates (fun n p => c (radius n • p) * (exp (q p) * ex (n+1) (t p))) fun p => exp (q p) * exp (t p) := by
  have ct := st.continuous
  --> ct : Continuous t
  have K (s : F6) (hs : Slow s) (j) : Converges (fun n p => s p * (exp (q p) * ex (n+j) (t p))) fun p => s p * (exp (q p) * exp (t p)) := by
    refine ((r.mul_slow hs).converges.bounded_mul (G := fun n p => ex (n+j) (t p) / exp (w p)) (g := fun p => exp (t p) / exp (w p)) (B := 1)
      (fun n => by unfold ex; fun_prop) (fun n p => ?_) (.of_forall fun p _ => .div_const ?_ _)).congr (fun n p => by rw [exp_add]; field_simp) (.of_forall fun p => by rw [exp_add]; /-> p : Space × Space  ⊢ s p * (rexp (q p) * rexp (t p)) = rexp (t p) / rexp (w p) * (rexp (q p) * rexp (w p) * s p) -/ field_simp)
    --> n : ℕ;  p : Space × Space  ⊢ |ex (n + j) (t p) / rexp (w p)| ≤ 1
    · rw [abs_div, abs_exp, div_le_one (exp_pos _)]
      --> ⊢ |ex (n + j) (t p)| ≤ rexp (w p)
      refine (abs_sum_le_sum_abs _ _).trans (le_trans (by simp [abs_div]) ((sum_le_exp_of_nonneg (abs_nonneg _) (n+j)).trans (exp_le_exp.2 (hw p))))
    --> p : Space × Space;  x✝ : rexp (q p + w p) * s p ≠ 0
    --> ⊢ Tendsto (fun x => ex (x + j) (t p)) atTop (𝓝 (rexp (t p)))
    · rw [exp_eq_exp_ℝ]; /-> ⊢ Tendsto (fun x => ex (x + j) (t p)) atTop (𝓝 (NormedSpace.exp (t p))) -/ exact (NormedSpace.expSeries_div_hasSum_exp (t p)).tendsto_sum_nat.comp (tendsto_add_atTop_nat j)
  have V := K _ (.const 1) 1; simp only [one_mul] at V
  --> V : Converges (fun n p => rexp (q p) * ex (n + 1) (t p)) fun p => rexp (q p) * rexp (t p)
  refine ⟨fun n => (test_scale hc n).mul_smooth (by unfold ex; fun_prop), tr, by simpa only [c0, one_mul] using converges_cut hc V, fun v => ?_⟩
  --> v : Space × Space  ⊢ Converges (fun n => pd v fun p => …) (pd v fun p => rexp (q p) * rexp (t p))
  have edge := (converges_cut (hc.pd v) V).bounded_mul (G := fun n _ => radius n) (g := fun _ => 0)
    (fun _ => measurable_const) (fun n _ => (abs_of_pos (radius_pos n)).trans_le (radius_le n)) (.of_forall fun _ _ => radius_tendsto)
  --> edge : Converges (fun n x => radius n * (pd v c (radius n • x) * (rexp (q x) * ex (n + 1) (t x)))) fun x => 0 * (pd v c 0 * (rexp (q x) * rexp (t x)))
  have dq := sq.differentiable (by simp); have dt := st.differentiable (by simp)
  --> dq : Differentiable ℝ q;  dt : Differentiable ℝ t
  refine (edge.add (converges_cut hc ((K (pd v q) (by fp) 1).add (K (pd v t) (by fp) 0)))).congr (fun n p => ?_) (.of_forall fun p => ?_)
  --> n : ℕ;  p : Space × Space
  --> ⊢ pd v (fun p => …) p = radius n * (pd v c (radius n • p) * (rexp (q p) * ex (n + 1) (t p))) + c (radius n • p) * (pd v q p * (rexp (q p) * ex (n + 1) (t p)) + pd v t p * (rexp (q p) * ex (n + 0) (t p)))
  · rw [pd_mul ((test_scale hc n).differentiable p) (by unfold ex; fun_prop), pd_mul (by fp) (by unfold ex; fun_prop), pd_scale, pd_exp (dq p), pd_comp (ex_d n _) (dt p), add_zero]; /-> ⊢ radius n * pd v c (radius n • p) * (rexp (q p) * ex (n + 1) (t p)) + c (radius n • p) * (rexp (q p) * pd v q p * ex (n + 1) (t p) + rexp (q p) * (ex n (t p) * pd v t p)) = … + c (radius n • p) * (… + pd v t p * (rexp (q p) * ex n (t p))) -/ ring
  --> p : Space × Space
  --> ⊢ pd v (fun p => rexp (q p) * rexp (t p)) p = 0 * (pd v c 0 * (rexp (q p) * rexp (t p))) + c 0 * (pd v q p * (rexp (q p) * rexp (t p)) + pd v t p * (rexp (q p) * rexp (t p)))
  · rw [pd_mul (by fp) (by fp), pd_exp (dq p), pd_exp (dt p), c0]; /-> ⊢ rexp (q p) * pd v q p * rexp (t p) + rexp (q p) * (rexp (t p) * pd v t p) = … + 1 * … -/ ring
lemma Sw_c {F : ℕ → F6} {f} (h : Converges F f) : Converges (fun n => Sw (F n)) (Sw f) :=
  ⟨fun n => (h.measurable n).comp measurable_swap, fun k => (h.decay k).imp fun C hC n p => by simpa only [Prod.norm_def, max_comm, Sw] using hC n (p.2, p.1),
   (Measure.measurePreserving_swap (μ := volume) (ν := volume)).quasiMeasurePreserving.ae h.tendsto⟩
lemma Sw_a {F : ℕ → F6} {f} (h : Approximates F f) : Approximates (fun n => Sw (F n)) (Sw f) :=
  ⟨fun n => Sw_T (h.test n), Sw_t h.trial, Sw_c h.value, fun v => (Sw_c (h.slope (swL v))).congr (fun _ _ => pd_L swL _ _ _) (.of_forall fun _ => pd_L swL _ _ _)⟩
lemma cl_aux {a b c : ℝ} (ha : 0 < a) (hb : 0 < b) (hc : 0 ≤ c) (P Q : Space) (f : F6) (hf : ∀ p, f p = exp (-(a*‖p.1-P‖^2+b*‖p.2-Q‖^2+c*‖p.1-P-(p.2-Q)‖^2))) (tr : Trial f) :
    Cl fun p => f p + Sw f p := by
  have B : ContDiffBump (0 : Space) := default
  have tB : Test B := ⟨B.contDiff, B.hasCompactSupport⟩
  have e : f = fun p => exp (-(a+c)*‖p.1-P‖^2 + -(b+c)*‖p.2-Q‖^2) * exp (∑ k, 2*c*(p.1 k - P k)*(p.2 k - Q k)) := by
    ext; rw [hf, ← exp_add, Fin.sum_univ_three]; congr 1; crd; /-> x✝ : Space × Space  ⊢ (long) -/ ring
  rw [e] at tr ⊢
  --> tr : Trial fun p => rexp (-(a + c) * ‖p.1 - P‖ ^ 2 + -(b + c) * ‖p.2 - Q‖ ^ 2) * rexp (∑ k, 2 * c * (p.1.ofLp k - P.ofLp k) * (p.2.ofLp k - Q.ofLp k))
  --> ⊢ Cl fun p => (fun p => rexp (-(a + c) * ‖p.1 - P‖ ^ 2 + -(b + c) * ‖p.2 - Q‖ ^ 2) * rexp (∑ k, 2 * c * (p.1.ofLp k - P.ofLp k) * (p.2.ofLp k - Q.ofLp k))) p + Sw (fun p => rexp (-(a + c) * ‖p.1 - P‖ ^ 2 + -(b + c) * ‖p.2 - Q‖ ^ 2) * rexp (∑ k, 2 * c * (p.1.ofLp k - P.ofLp k) * (p.2.ofLp k - Q.ofLp k))) p
  have A := taylor (w := fun p => c*(‖p.1-P‖^2+‖p.2-Q‖^2)) (ts_t tB tB) (by simp [ts, B.one_of_mem_closedBall (Metric.mem_closedBall_self B.rIn_pos.le)])
    (by crd; fun_prop) (by fun_prop) (by fun_prop) (by fun_prop) (by fun_prop) (fun p => by
      --> p : Space × Space
      --> ⊢ |∑ k, 2 * c * (p.1.ofLp k - P.ofLp k) * (p.2.ofLp k - Q.ofLp k)| ≤ c * (‖p.1 - P‖ ^ 2 + ‖p.2 - Q‖ ^ 2)
      have x := mul_nonneg hc (sq_nonneg ‖p.1-P-(p.2-Q)‖); have y := mul_nonneg hc (sq_nonneg ‖p.1-P+(p.2-Q)‖)
      --> x : 0 ≤ c * ‖p.1 - P - (p.2 - Q)‖ ^ 2;  y : 0 ≤ c * ‖p.1 - P + (p.2 - Q)‖ ^ 2
      revert x y; rw [Fin.sum_univ_three, abs_le]; crd; intros; /-> x✝ : 0 ≤ c * ((p.1.ofLp 0 - P.ofLp 0 - (p.2.ofLp 0 - Q.ofLp 0)) ^ 2 + (p.1.ofLp 1 - P.ofLp 1 - (p.2.ofLp 1 - Q.ofLp 1)) ^ 2 + (p.1.ofLp 2 - P.ofLp 2 - (p.2.ofLp 2 - Q.ofLp 2)) ^ 2);  y✝ : 0 ≤ c * ((p.1.ofLp 0 - P.ofLp 0 + (p.2.ofLp 0 - Q.ofLp 0)) ^ 2 + (p.1.ofLp 1 - P.ofLp 1 + (p.2.ofLp 1 - Q.ofLp 1)) ^ 2 + (p.1.ofLp 2 - P.ofLp 2 + (p.2.ofLp 2 - Q.ofLp 2)) ^ 2)  ⊢ (long) -/ constructor <;> linarith)
    (by convert ((Trial.gaussian (Proper.id.sub_const P) ha).tensor (Trial.gaussian (Proper.id.sub_const Q) hb)).rapid using 1; ext; rw [← exp_add]; congr 1; ring) tr
  --> A : Approximates (fun n p => ts (↑B) (↑B) (radius n • p) * (rexp (-(a + c) * ‖p.1 - P‖ ^ 2 + -(b + c) * ‖p.2 - Q‖ ^ 2) * ex (n + 1) (∑ k, 2 * c * (p.1.ofLp k - P.ofLp k) * (p.2.ofLp k - Q.ofLp k)))) fun p => rexp (-(a + c) * ‖p.1 - P‖ ^ 2 + -(b + c) * ‖p.2 - Q‖ ^ 2) * rexp (∑ k, 2 * c * (p.1.ofLp k - P.ofLp k) * (p.2.ofLp k - Q.ofLp k))
  refine ⟨_, A.add (Sw_a A), fun n => ?_⟩
  --> n : ℕ
  --> ⊢ FR fun x => ts (↑B) (↑B) (radius n • x) * (rexp (-(a + c) * ‖x.1 - P‖ ^ 2 + -(b + c) * ‖x.2 - Q‖ ^ 2) * ex (n + 1) (∑ k, 2 * c * (x.1.ofLp k - P.ofLp k) * (x.2.ofLp k - Q.ofLp k))) + Sw (fun p => ts (↑B) (↑B) (radius n • p) * (… * ex (n + 1) …)) x
  have s (i) (d : ℝ) : Sep fun p => (∑ k, 2*c*(p.1 k - P k)*(p.2 k - Q k))^i / d := by
    induction i with
    --> ⊢ Sep fun p => (∑ k, 2 * c * (p.1.ofLp k - P.ofLp k) * (p.2.ofLp k - Q.ofLp k)) ^ 0 / d
    | zero => simpa only [pow_zero] using Sep.const (1/d)
    --> ih : Sep fun p => (∑ k, 2 * c * (p.1.ofLp k - P.ofLp k) * (p.2.ofLp k - Q.ofLp k)) ^ i / d
    --> ⊢ Sep fun p => (∑ k, 2 * c * (p.1.ofLp k - P.ofLp k) * (p.2.ofLp k - Q.ofLp k)) ^ (i + 1) / d
    | succ i ih => exact (Sep.sum univ _ fun k => ih.mul (u := fun x => 2*c*(x k - P k)) (v := fun x => x k - Q k) (by fp) (by fp)).cg fun p => by rw [← sum_mul]; /-> p : Space × Space  ⊢ (∑ i, 2 * c * (p.1.ofLp i - P.ofLp i) * (p.2.ofLp i - Q.ofLp i)) * (… ^ i / d) = (∑ k, 2 * c * (p.1.ofLp k - P.ofLp k) * (p.2.ofLp k - Q.ofLp k)) ^ (i + 1) / d -/ ring
  exact ((Sep.sum (range (n+1)) _ fun i => s i i.factorial).mul (u := fun x => exp (-(a+c)*‖x-P‖^2)) (v := fun x => exp (-(b+c)*‖x-Q‖^2))
    (by crd; fun_prop) (by crd; fun_prop) _ _ (test_scale tB n) (test_scale tB n)).cg fun p => by simp only [Sw, exp_add]; /-> p : Space × Space  ⊢ (long) -/ rfl
lemma G6.cl (g : G6) : Cl fun p => g.f p + Sw g.f p := by
  gp g; have := g.hd
  --> this✝² : 0 < g.a;  this✝¹ : 0 < g.b;  this✝ : 0 ≤ g.c;  this : 0 < dt g.a g.b g.c
  have z := (ga_pos (t := π*π*dt g.a g.b g.c) (by positivity) 0).ne'
  --> z : ga (π * π * dt g.a g.b g.c) 0 ≠ 0
  let h : G6 := {g with w := (ga (π*π*dt g.a g.b g.c) 0)⁻¹}
  convert (cl_aux (a := g.b/dt g.a g.b g.c) (b := g.a/dt g.a g.b g.c) (c := g.c/dt g.a g.b g.c) (by positivity) (by positivity) (by positivity)
    (pt g.x g.z) (pt g.X g.Z) h.f (fun p => by
      --> p : Space × Space
      --> ⊢ h.f p = rexp (-(g.b / dt g.a g.b g.c * ‖p.1 - pt g.x g.z‖ ^ 2 + g.a / dt g.a g.b g.c * ‖p.2 - pt g.X g.Z‖ ^ 2 + g.c / dt g.a g.b g.c * ‖p.1 - pt g.x g.z - (p.2 - pt g.X g.Z)‖ ^ 2))
      simp only [f, h, N6, ga, neg_zero, exp_zero]; rw [one_div, inv_inv, mul_div_cancel₀ _ (by positivity)]; congr 1; ring) h.t).mul (g.w * ga (π*π*dt g.a g.b g.c) 0) using 1
  --> ⊢ (fun p => g.f p + Sw g.f p) = fun p => g.w * ga (π * π * dt g.a g.b g.c) 0 * (h.f p + Sw h.f p)
  ext; simp only [Sw, f, h]; /-> x✝ : Space × Space  ⊢ g.w * N6 g.a g.b g.c (x✝.1 - pt g.x g.z) (x✝.2 - pt g.X g.Z) + g.w * N6 g.a g.b g.c (x✝.2 - pt g.x g.z) (x✝.1 - pt g.X g.Z) = g.w * ga (π * π * dt g.a g.b g.c) 0 * ((ga (π * π * dt g.a g.b g.c) 0)⁻¹ * N6 g.a g.b g.c (x✝.1 - pt g.x g.z) (x✝.2 - pt g.X g.Z) + (ga (π * π * dt g.a g.b g.c) 0)⁻¹ * N6 g.a g.b g.c (x✝.2 - pt g.x g.z) (x✝.1 - pt g.X g.Z)) -/ grind
lemma S6_cl (n v) : Cl (Sy (S6 n v)) := by
  unfold S6; rw [Sy_sum]; refine .sum _ _ fun i => ?_
  --> i : ℕ  ⊢ Cl (Sy (v i).f)
  convert ((v i).cl.add (v i).mi.cl).mul 4⁻¹ using 1
  --> ⊢ Sy (v i).f = fun p => 4⁻¹ * ((v i).f p + Sw (v i).f p + ((v i).mi.f p + Sw (v i).mi.f p))
  ext; simp only [← G6.mi_f, Sy, Sw, Mi]; /-> x✝ : Space × Space  ⊢ 4⁻¹ * ((v i).f x✝ + (v i).f (x✝.2, x✝.1) + (v i).f (mir x✝.1, mir x✝.2) + (v i).f (mir x✝.2, mir x✝.1)) = 4⁻¹ * ((v i).f x✝ + (v i).f (x✝.2, x✝.1) + ((v i).f (mir x✝.1, mir x✝.2) + (v i).f (mir x✝.2, mir x✝.1))) -/ ring

/-! The two variational arguments. -/
lemma stiff {a e : F3} (ha : Rapid a) (he : Rapid e) {θ C : ℝ} (h : 0 < 1-θ) (hC : 1 ≤ (1-θ)*(1+C)) :
    θ * ip a a - C * ip e e ≤ ip (fun x => a x + e x) (fun x => a x + e x) := by
  have := ip0 fun x => (1-θ) * a x + e x
  --> this : 0 ≤ ip (fun x => (1 - θ) * a x + e x) fun x => (1 - θ) * a x + e x
  lin ipF at this ⊢; refine le_of_mul_le_mul_left ?_ h
  --> this : 0 ≤ (1 - θ) * ((1 - θ) * ip a a) + (1 - θ) * ip a e + ((1 - θ) * ip e a + ip e e)
  --> ⊢ (1 - θ) * (θ * ip a a - C * ip e e) ≤ (1 - θ) * (ip a a + ip a e + (ip e a + ip e e))
  linarith [mul_le_mul_of_nonneg_right hC (ip0 e)]
lemma half {f σ} (h : Cl f) (hσ : Rapid σ) (n : ip σ σ ≤ 1) (o : ip f (ts σ σ) = 0) : 2 * Pu σ f f ≤ ip f f := by
  have r := h.trial.rapid; have a := Ap_r r hσ
  --> r : Rapid f;  a : Rapid (Ap f σ)
  have := ip0 fun p => f p - (ts σ (Ap f σ) p + ts (Ap f σ) σ p)
  --> this : 0 ≤ ip (fun p => f p - (ts σ (Ap f σ) p + ts (Ap f σ) σ p)) fun p => f p - (ts σ (Ap f σ) p + ts (Ap f σ) σ p)
  rw [ipF.sub2 r (by fp)] at this; lin ipF at this
  --> this : 0 ≤ ip f f - 2 * (ip f (ts σ (Ap f σ)) + ip f (ts (Ap f σ) σ)) + (ip (ts σ (Ap f σ)) (ts σ (Ap f σ)) + ip (ts σ (Ap f σ)) (ts (Ap f σ) σ) + (ip (ts (Ap f σ) σ) (ts σ (Ap f σ)) + ip (ts (Ap f σ) σ) (ts (Ap f σ) σ)))
  rw [h.sw a hσ, ← Ap_ip r hσ a] at this; simp only [ip_ts, Ap_ip r hσ hσ, o] at this
  --> this : 0 ≤ ip f f - 2 * (ip (Ap f σ) (Ap f σ) + ip (Ap f σ) (Ap f σ)) + (ip σ σ * ip (Ap f σ) (Ap f σ) + ip σ (Ap f σ) * 0 + (0 * ip σ (Ap f σ) + ip (Ap f σ) (Ap f σ) * ip σ σ))
  unfold Pu; /-> ⊢ 2 * ip (Ap f σ) (Ap f σ) ≤ ip f f -/ linarith [mul_le_mul_of_nonneg_right n (ip0 (Ap f σ))]
lemma temple {V u σ f0 f1 : F3} {Φ Ψ : F6} {c l θ C α κ β ρ0 ρ1 ε0 ε1 : ℝ} (hV : Weight V) (hu : Rapid u) (hσ : Rapid σ) (r0 : Rapid f0) (r1 : Rapid f1)
    (hΦ : Cl Φ) (hΨ : Cl Ψ) (hl : 0 ≤ l) (hθ : 0 < 1-θ) (hC : 1 ≤ (1-θ)*(1+C)) (C0 : 0 ≤ C) (hα : 0 < α) (hκ : 0 ≤ κ) (hβ : 0 ≤ β)
    (n : ip σ σ ≤ 1) (o : ip Ψ (ts σ σ) ≠ 0) {f : F6} (hf : Cl f)
    (G : ∀ f, Cl f → 0 ≤ HH V u σ (1-α) (c-α*κ-β) (θ*l) (2*β) f f)
    (R0 : ∀ f, Cl f → |KK V 1 c f Φ + l * ip f (ts u f0) + (-l/2) * ip f (ts u u)| ≤ ρ0 * √(AA κ f))
    {b : ℝ} (R1 : ∀ f, Cl f → |KK V 1 c f Ψ + l * ip f (ts u f1) + b * ip f (ts σ σ)| ≤ ρ1 * √(AA κ f))
    (e0 : nr ip (fun x => Ap Φ u x - f0 x) ≤ ε0) (e1 : nr ip (fun x => Ap Ψ u x - f1 x) ≤ ε1)
    {a0 a1 a2 : ℝ}
    (h0 : a0 = KK V 1 c Φ Φ + l*(2*ip Φ (ts u f0) - ip f0 f0 - ip Φ (ts u u)) - (ρ0^2/α + l*C*ε0^2))
    (h1 : a1 = |KK V 1 c Φ Ψ + l*(ip Φ (ts u f1) + ip Ψ (ts u f0) - ip f0 f1 - ip Ψ (ts u u)/2)| + (ρ0*ρ1/α + l*C*ε0*ε1))
    (h2 : a2 = KK V 1 c Ψ Ψ + l*(2*ip Ψ (ts u f1) - ip f1 f1) - (ρ1^2/α + l*C*ε1^2))
    (p2 : 0 < a2) : a0 - a1^2/a2 ≤ KK V 1 c f f + l * (Pu u f f - ip f (ts u u)) := by
  have tΦ := hΦ.trial; have tΨ := hΨ.trial; have rΦ := tΦ.rapid; have rΨ := tΨ.rapid
  --> tΦ : Trial Φ;  tΨ : Trial Ψ;  rΦ : Rapid Φ;  rΨ : Rapid Ψ
  obtain ⟨t, d, hd, od, rfl⟩ : ∃ (t : ℝ) (d : F6), Cl d ∧ ip d (ts σ σ) = 0 ∧ f = fun p => d p + Φ p + t * Ψ p := by
    have := hf.trial.rapid
    --> this : Rapid f
    let t := (ip f (ts σ σ) - ip Φ (ts σ σ)) / ip Ψ (ts σ σ)
    refine ⟨t, _, (hf.add (hΦ.mul (-1))).add (hΨ.mul (-t)), ?_, by ext; /-> x✝ : Space × Space  ⊢ f x✝ = f x✝ + -1 * Φ x✝ + -t * Ψ x✝ + Φ x✝ + t * Ψ x✝ -/ ring⟩
    --> ⊢ ip (fun p => f p + -1 * Φ p + -t * Ψ p) (ts σ σ) = 0
    lin ipF; simp only [t]; field_simp; /-> ⊢ ip f (ts σ σ) + -ip Φ (ts σ σ) + -(ip f (ts σ σ) - ip Φ (ts σ σ)) = 0 -/ ring
  --> ⊢ a0 - a1 ^ 2 / a2 ≤ (KK V 1 c (fun p => d p + Φ p + t * Ψ p) fun p => d p + Φ p + t * Ψ p) + l * ((Pu u (fun p => d p + Φ p + t * Ψ p) fun p => d p + Φ p + t * Ψ p) - ip (fun p => d p + Φ p + t * Ψ p) (ts u u))
  have td := hd.trial; have rd := td.rapid
  --> td : Trial d;  rd : Rapid d
  have g := G d hd; have hh := half hd hσ n od
  --> g : 0 ≤ HH V u σ (1 - α) (c - α * κ - β) (θ * l) (2 * β) d d;  hh : 2 * Pu σ d d ≤ ip d d
  have A := sq_sqrt (show 0 ≤ AA κ d from add_nonneg (kin0 _) (mul_nonneg hκ (ip0 _)))
  --> A : √(AA κ d) ^ 2 = AA κ d
  have x0 := (abs_le.1 (R0 d hd)).1
  --> x0 : -(ρ0 * √(AA κ d)) ≤ KK V 1 c d Φ + l * ip d (ts u f0) + -l / 2 * ip d (ts u u)
  have x1 := mul_le_mul_of_nonneg_left (R1 d hd) (abs_nonneg t)
  --> x1 : |t| * |KK V 1 c d Ψ + l * ip d (ts u f1) + b * ip d (ts σ σ)| ≤ |t| * (ρ1 * √(AA κ d))
  rw [← abs_mul, od] at x1; have x1 := (abs_le.1 x1).1
  --> x1✝ : |t * (KK V 1 c d Ψ + l * ip d (ts u f1) + b * 0)| ≤ |t| * (ρ1 * √(AA κ d))
  --> x1 : -(|t| * (ρ1 * √(AA κ d))) ≤ t * (KK V 1 c d Ψ + l * ip d (ts u f1) + b * 0)
  generalize √(AA κ d) = s at *
  --> s : ℝ;  A : s ^ 2 = AA κ d
  --> x0 : -(ρ0 * s) ≤ KK V 1 c d Φ + l * ip d (ts u f0) + -l / 2 * ip d (ts u u)
  --> x1✝ : |t * (KK V 1 c d Ψ + l * ip d (ts u f1) + b * 0)| ≤ |t| * (ρ1 * s)
  --> x1 : -(|t| * (ρ1 * s)) ≤ t * (KK V 1 c d Ψ + l * ip d (ts u f1) + b * 0)
  have g' : α * s^2 ≤ KK V 1 c d d + θ*l*ip (Ap d u) (Ap d u) := by
    rw [A]; simp only [HH, KK, AA, Pu] at g hh ⊢; /-> g : 0 ≤ (1 - α) * kin d d + pot (VV V) d d + (c - α * κ - β) * ip d d + θ * l * ip (Ap d u) (Ap d u) + 2 * β * ip (Ap d σ) (Ap d σ);  hh : 2 * ip (Ap d σ) (Ap d σ) ≤ ip d d  ⊢ α * (kin d d + κ * ip d d) ≤ 1 * kin d d + pot (VV V) d d + c * ip d d + θ * l * ip (Ap d u) (Ap d u) -/ linear_combination g + β * hh
  have re : Rapid fun x => (Ap Φ u x - f0 x) + t * (Ap Ψ u x - f1 x) := by fp
  have S := stiff (Ap_r rd hu) re hθ hC
  --> S : (θ * ip (Ap d u) (Ap d u) - C * ip (fun x => Ap Φ u x - f0 x + t * (Ap Ψ u x - f1 x)) fun x => Ap Φ u x - f0 x + t * (Ap Ψ u x - f1 x)) ≤ ip (fun x => Ap d u x + (Ap Φ u x - f0 x + t * (Ap Ψ u x - f1 x))) fun x => Ap d u x + (Ap Φ u x - f0 x + t * (Ap Ψ u x - f1 x))
  have N : nr ip (fun x => (Ap Φ u x - f0 x) + t * (Ap Ψ u x - f1 x)) ≤ ε0 + |t| * ε1 := by
    refine (ipF.tri (by fp) (by fp)).trans ?_; rw [ipF.nmul]; /-> ⊢ ((nr ip fun x => Ap Φ u x - f0 x) + |t| * nr ip fun x => Ap Ψ u x - f1 x) ≤ ε0 + |t| * ε1 -/ gcongr
  have N := pow_le_pow_left₀ (nr0 _ _) N 2; rw [ipF.nsq re] at N
  --> N : (ip (fun x => …) fun x => Ap Φ u x - f0 x + t * (Ap Ψ u x - f1 x)) ≤ (ε0 + |t| * ε1) ^ 2
  have rf := hf.trial.rapid
  --> rf : Rapid fun p => d p + Φ p + t * Ψ p
  rw [show (fun x => Ap d u x + ((Ap Φ u x - f0 x) + t * (Ap Ψ u x - f1 x))) = fun x => Ap (fun p => d p + Φ p + t * Ψ p) u x - (f0 x + t * f1 x) by
    rw [Ap_add (by fp) (by fp) hu, Ap_add rd rΦ hu, Ap_mul]; ext; ring, ipF.sub2 (Ap_r rf hu) (by fp)] at S
  --> S : … ≤ (ip (Ap (fun p => d p + Φ p + t * Ψ p) u) (Ap (fun p => d p + Φ p + t * Ψ p) u) - 2 * ip (Ap (fun p => d p + Φ p + t * Ψ p) u) fun x => f0 x + t * f1 x) + ip (fun x => f0 x + t * f1 x) fun x => f0 x + t * f1 x
  replace S := (sub_le_sub_left (mul_le_mul_of_nonneg_left N C0) _).trans S
  --> S : θ * ip (Ap d u) (Ap d u) - C * (ε0 + |t| * ε1) ^ 2 ≤ …
  rw [ipF.add' r0 (r1.const_mul t) (Ap_r rf hu), ipF.mul', Ap_ip rf hu r0, Ap_ip rf hu r1] at S
  --> S : … ≤ … - 2 * (ip (fun p => d p + Φ p + t * Ψ p) (ts u f0) + t * ip (fun p => d p + Φ p + t * Ψ p) (ts u f1)) + …
  have B := KKB hV 1 c
  --> B : Bil (KK V 1 c)
  rw [B.sq (td.add tΦ) tΨ]; simp (disch := fp) only [B.add, B.add']
  --> ⊢ a0 - a1 ^ 2 / a2 ≤ KK V 1 c d d + KK V 1 c d Φ + (KK V 1 c Φ d + KK V 1 c Φ Φ) + 2 * t * (KK V 1 c d Ψ + KK V 1 c Φ Ψ) + t ^ 2 * KK V 1 c Ψ Ψ + …
  rw [B.comm Φ d, Pu]; lin ipF at S ⊢; rw [ipF.comm f1 f0] at S
  --> S : … ≤ … - 2 * (ip d (ts u f0) + ip Φ (ts u f0) + t * ip Ψ (ts u f0) + t * (ip d (ts u f1) + ip Φ (ts u f1) + t * ip Ψ (ts u f1))) + (ip f0 f0 + t * ip f0 f1 + (t * ip f0 f1 + t * (t * ip f1 f1)))
  --> ⊢ a0 - a1 ^ 2 / a2 ≤ KK V 1 c d d + KK V 1 c d Φ + (KK V 1 c d Φ + KK V 1 c Φ Φ) + … + t ^ 2 * KK V 1 c Ψ Ψ + l * (ip (Ap (fun p => d p + Φ p + t * Ψ p) u) (Ap (fun p => d p + Φ p + t * Ψ p) u) - (ip d (ts u u) + ip Φ (ts u u) + t * ip Ψ (ts u u)))
  have y1 : 2*s*(ρ0+|t| *ρ1) ≤ α*s^2 + (ρ0+|t| *ρ1)^2/α := by field_simp; /-> ⊢ 2 * s * (ρ0 + |t| * ρ1) * α ≤ s ^ 2 * α ^ 2 + (ρ0 + |t| * ρ1) ^ 2 -/ linarith only [sq_nonneg (α*s - (ρ0+|t| *ρ1))]
  have y2 : 2*|t| *a1 ≤ a2*t^2 + a1^2/a2 := by rw [← sq_abs t]; field_simp; /-> ⊢ 2 * |t| * a1 * a2 ≤ |t| ^ 2 * a2 ^ 2 + a1 ^ 2 -/ linarith only [sq_nonneg (a2*|t| - a1)]
  have y3 := neg_abs_le (t * (KK V 1 c Φ Ψ + l*(ip Φ (ts u f1) + ip Ψ (ts u f0) - ip f0 f1 - ip Ψ (ts u u)/2)))
  --> y3 : -|t * (KK V 1 c Φ Ψ + l * (ip Φ (ts u f1) + ip Ψ (ts u f0) - ip f0 f1 - ip Ψ (ts u u) / 2))| ≤ t * (KK V 1 c Φ Ψ + l * (ip Φ (ts u f1) + ip Ψ (ts u f0) - ip f0 f1 - ip Ψ (ts u u) / 2))
  rw [abs_mul] at y3
  --> y3 : -(|t| * |KK V 1 c Φ Ψ + …|) ≤ …
  linear_combination h0 - 2*|t| *h1 + t^2*h2 + y1 + y2 + 2*y3 + g' + 2*x0 + 2*x1 + l*S + (ρ1^2/α + l*C*ε1^2) * sq_abs t
lemma opb {Φ : F6} {u σ : F3} (hΦ : Cl Φ) (hu : Rapid u) (hσ : Rapid σ) {m e1 e2 : ℝ} (hd : 0 < ip u u * ip σ σ - ip u σ^2)
    (h1 : nr ip (fun x => Ap Φ u x - u x) ≤ e1) (h2 : nr ip (fun x => Ap Φ σ x - σ x) ≤ e2) (hm : 0.99 ≤ m)
    (hR : ip Φ Φ - 2*ip Φ (ts u u) - 2*ip Φ (ts σ σ) + ip u u^2 + 2*ip u σ^2 + ip σ σ^2 ≤ 0.1)
    {a b : ℝ} (ha : a = m*ip u u - |ip Φ (ts u u)| - 2.5*e1^2) (hb : b = m*ip σ σ - |ip Φ (ts σ σ)| - 4*e2^2)
    (a0 : 0 < a) (ab : (m*|ip u σ| + |ip Φ (ts u σ)|)^2 ≤ a*b) (x : F3) (hx : Rapid x) (n : ip x x = 1) : |ip Φ (ts x x)| ≤ m := by
  have r := hΦ.trial.rapid
  --> r : Rapid Φ
  obtain ⟨c, d, z, hz, o1, o2, rfl⟩ : ∃ (c d : ℝ) (z : F3), Rapid z ∧ ip u z = 0 ∧ ip σ z = 0 ∧ x = fun p => c * u p + d * σ p + z p := by
    let D := ip u u * ip σ σ - ip u σ^2
    have : D ≠ 0 := hd.ne'
    let c := (ip u x * ip σ σ - ip σ x * ip u σ)/D; let d := (ip σ x * ip u u - ip u x * ip u σ)/D
    refine ⟨c, d, fun p => x p - (c * u p + d * σ p), by fp, ?_, ?_, by ext; ring⟩ <;> lin ipF <;> simp only [c, d, ipF.comm σ u] <;> field_simp <;> simp only [D] <;> ring
  --> ⊢ |ip Φ (ts (fun p => c * u p + d * σ p + z p) fun p => c * u p + d * σ p + z p)| ≤ m
  lin ipF at n; simp only [ipF.comm z u, ipF.comm z σ, ipF.comm σ u, o1, o2, ← ipF.nsq hz] at n
  --> n : c * (c * ip u u) + c * (d * ip u σ) + c * 0 + (d * (c * ip u σ) + d * (d * ip σ σ) + d * 0) + (c * 0 + d * 0 + nr ip z ^ 2) = 1
  have k1 := (ipF.cs ((Ap_r r hu).sub hu) hz).trans (mul_le_mul_of_nonneg_right h1 (nr0 _ _))
  --> k1 : |ip (fun x => Ap Φ u x - u x) z| ≤ e1 * nr ip z
  have k2 := (ipF.cs ((Ap_r r hσ).sub hσ) hz).trans (mul_le_mul_of_nonneg_right h2 (nr0 _ _))
  --> k2 : |ip (fun x => Ap Φ σ x - σ x) z| ≤ e2 * nr ip z
  have k3 := (ipF.cs (f := fun p => Φ p - (ts u u p + ts σ σ p)) (by fp) (ts_r hz hz)).trans (mul_le_mul_of_nonneg_right (c := 0.32)
    (sqrt_le_iff.2 ⟨by norm_num, by rw [ipF.sub2 r (by fp)]; lin ipF; simp only [ip_ts, ipF.comm σ u]; linarith only [hR]⟩) (nr0 _ _))
  --> k3 : |ip (fun p => Φ p - (ts u u p + ts σ σ p)) (ts z z)| ≤ 0.32 * nr ip (ts z z)
  rw [nr, ip_ts, sqrt_mul_self (ip0 _), ← ipF.nsq hz] at k3
  --> k3 : |ip (fun p => Φ p - (ts u u p + ts σ σ p)) (ts z z)| ≤ 0.32 * nr ip z ^ 2
  lin ipF at k1 k2 k3; simp only [ip_ts, o1, o2, sub_zero, mul_zero, add_zero, Ap_ip r hu hz, Ap_ip r hσ hz] at k1 k2 k3
  --> k1 : |ip Φ (ts u z)| ≤ e1 * nr ip z;  k2 : |ip Φ (ts σ z)| ≤ e2 * nr ip z
  --> k3 : |ip Φ (ts z z)| ≤ 0.32 * nr ip z ^ 2
  have L (v) (hv : Rapid v) : ip Φ (ts (fun p => c * u p + d * σ p + z p) v) = c * ip Φ (ts v u) + d * ip Φ (ts v σ) + ip Φ (ts v z) := by
    rw [hΦ.sw hx hv]; simp (disch := fp) only [← Ap_ip r hv]; /-> ⊢ (ip (Ap Φ v) fun p => c * u p + d * σ p + z p) = c * ip (Ap Φ v) u + d * ip (Ap Φ v) σ + ip (Ap Φ v) z -/ lin ipF
  rw [L _ hx, L _ hu, L _ hσ, L _ hz, hΦ.sw hσ hu, hΦ.sw hz hu, hΦ.sw hz hσ]
  --> ⊢ |c * (c * ip Φ (ts u u) + d * ip Φ (ts u σ) + ip Φ (ts u z)) + d * (c * ip Φ (ts u σ) + d * ip Φ (ts σ σ) + ip Φ (ts σ z)) + (c * ip Φ (ts u z) + d * ip Φ (ts σ z) + ip Φ (ts z z))| ≤ m
  repeat (first | grw [abs_add_le] | rw [abs_mul])
  --> ⊢ |c| * (|c| * |ip Φ (ts u u)| + |d| * |ip Φ (ts u σ)| + |ip Φ (ts u z)|) + |d| * (|c| * |ip Φ (ts u σ)| + |d| * |ip Φ (ts σ σ)| + |ip Φ (ts σ z)|) + (|c| * |ip Φ (ts u z)| + |d| * |ip Φ (ts σ z)| + |ip Φ (ts z z)|) ≤ m
  grw [k1, k2, k3]
  --> ⊢ |c| * (… + e1 * nr ip z) + |d| * (… + e2 * nr ip z) + (|c| * (e1 * nr ip z) + |d| * (e2 * nr ip z) + 0.32 * nr ip z ^ 2) ≤ m
  have y : 0 ≤ a*|c|^2 - 2*|c| *|d| *(m*|ip u σ| + |ip Φ (ts u σ)|) + b*|d|^2 :=
    nonneg_of_mul_nonneg_right (by linarith only [sq_nonneg (a*|c| - |d| *(m*|ip u σ| + |ip Φ (ts u σ)|)), mul_le_mul_of_nonneg_right ab (sq_nonneg |d|)]) a0
  have w := neg_abs_le (c*d*ip u σ); simp only [abs_mul] at w
  --> w : -(|c| * |d| * |ip u σ|) ≤ c * d * ip u σ
  have m0 : 0 ≤ m := by linarith
  subst ha hb
  --> a0 : 0 < m * ip u u - |ip Φ (ts u u)| - 2.5 * e1 ^ 2
  --> ab : … ≤ (m * ip u u - |ip Φ (ts u u)| - 2.5 * e1 ^ 2) * (m * ip σ σ - |ip Φ (ts σ σ)| - 4 * e2 ^ 2)
  --> y : 0 ≤ (m * ip u u - |ip Φ (ts u u)| - 2.5 * e1 ^ 2) * |c| ^ 2 - … + (m * ip σ σ - |ip Φ (ts σ σ)| - 4 * e2 ^ 2) * |d| ^ 2
  linear_combination y + m*n + 2*m*w + m*ip u u*sq_abs c + m*ip σ σ*sq_abs d + 0.4*sq_nonneg (2.5*|c| *e1 - nr ip z) + 0.25*sq_nonneg (4*|d| *e2 - nr ip z)
    + nr ip z^2 * hm + 0.02 * sq_nonneg (nr ip z)
end MU
end
end

-- Module N1
def N1.Facts : Prop :=
  (∀ «v» : ℕ, «v» < (9 : ℕ) → (∀ «p» : ℕ, «p» < (Numerics.«vn» «v») → (((Numerics.«vm» «v» «p») < (Numerics.«vn» «v»)) ∧ (((Numerics.«vm» «v» (Numerics.«vm» «v» «p»)) = «p») ∧ (((Numerics.«V3» ((Numerics.«vs» «v») + (Numerics.«vm» «v» «p»)) (0 : ℕ)) = (Numerics.«V3» ((Numerics.«vs» «v») + «p») (0 : ℕ))) ∧ (((Numerics.«V3» ((Numerics.«vs» «v») + (Numerics.«vm» «v» «p»)) (1 : ℕ)) = (Numerics.«V3» ((Numerics.«vs» «v») + «p») (1 : ℕ))) ∧ (((Numerics.«V3» ((Numerics.«vs» «v») + (Numerics.«vm» «v» «p»)) (2 : ℕ)) = (-(Numerics.«V3» ((Numerics.«vs» «v») + «p») (2 : ℕ)))) ∧ ((Numerics.«V3» ((Numerics.«vs» «v») + (Numerics.«vm» «v» «p»)) (3 : ℕ)) = (Numerics.«V3» ((Numerics.«vs» «v») + «p») (3 : ℕ)))))))))) ∧
  True
section
set_option maxHeartbeats 1000000
noncomputable section
namespace MU
open QM Real Finset Filter Topology
open Numerics
def G3.fl (g : G3) (f : ℕ) := if f = 0 then g.w else if f = 1 then g.s else if f = 2 then g.x else g.z
def G6.fl (g : G6) (f : ℕ) := if f = 0 then g.w else if f = 1 then g.a else if f = 2 then g.b else if f = 3 then g.c else if f = 4 then g.x else if f = 5 then g.z else if f = 6 then g.X else g.Z
lemma fl3 (g : G3) : g.fl 0 = g.w ∧ g.fl 1 = g.s ∧ g.fl 2 = g.x ∧ g.fl 3 = g.z := by simp [G3.fl]
lemma fl6 (g : G6) : g.fl 0 = g.w ∧ g.fl 1 = g.a ∧ g.fl 2 = g.b ∧ g.fl 3 = g.c ∧ g.fl 4 = g.x ∧ g.fl 5 = g.z ∧ g.fl 6 = g.X ∧ g.fl 7 = g.Z := by simp [G6.fl]
lemma ppos (x) : 0 < Numerics.pos x := lt_max_of_lt_right (by norm_num)
def G6.im (g : G6) (s : ℕ) := if s = 0 then g else if s = 1 then g.sw else if s = 2 then g.mi else g.sw.mi
lemma im0 (g : G6) : g.im 0 = g := rfl
lemma Bil.im {B} (b : Bil B) {f} (h : Trial f) (g : G6) : B f (Sy g.f) = (∑ s ∈ range 4, B f (g.im s).f) / 4 := by
  rw [b.sy h g.t]; simp [sum_range_succ, G6.im, G6.sw_f, G6.mi_f]; /-> ⊢ 4⁻¹ * (B f g.f + B f g.sw.f + B f g.mi.f + B f g.sw.mi.f) = (B f g.f + B f g.sw.f + B f g.mi.f + B f g.sw.mi.f) / 4 -/ ring
lemma ncf_e {s} (h : 0 < s) (n) : ncf s n = cf s n := by
  unfold ncf; split_ifs with c; /-> c : n < 1234567e-18 * s  ⊢ 2 / √(PI * s) * boys 0 (n / s) = cf s n -/ rfl
  --> c : ¬n < 1234567e-18 * s  ⊢ erf √(n / s) / √n = cf s n
  have n0 : 0 < n := by linarith
  have := (softCoulomb_eq_erf (√s)⁻¹ (sqrt_pos.2 n0).ne').symm.trans (softCoulomb_eq_boys _ _)
  --> this : erf ((√s)⁻¹ * √n) / √n = 2 * (√s)⁻¹ / √π * boys 0 ((√s)⁻¹ ^ 2 * √n ^ 2)
  rw [inv_pow, sq_sqrt h.le, sq_sqrt n0.le, inv_mul_eq_div, inv_mul_eq_div] at this
  --> this : erf (√n / √s) / √n = 2 * (√s)⁻¹ / √π * boys 0 (n / s)
  rw [sqrt_div n0.le, this, cf, sqrt_mul pi_pos.le]; /-> ⊢ 2 * (√s)⁻¹ / √π * boys 0 (n / s) = 2 / (√π * √s) * boys 0 (n / s) -/ ring
section
variable (g h : G6) (u v : G3) (f : ℕ)
lemma nov3_e : nov3 u.w u.s u.x u.z v.w v.s v.x v.z = ov3 u v := rfl
lemma nds3_e : nds3 u.w u.s u.x u.z v.w v.s v.x v.z = ds3 u v := rfl
lemma nco3_e : nco3 u.w u.s u.x u.z v.w v.s v.x v.z = co3 u v := by rw [nco3, ncf_e (add_pos u.hs v.hs)]; /-> ⊢ u.w * v.w * cf (u.s + v.s) (nn2 (u.x - v.x) (u.z - v.z)) = co3 u v -/ rfl
lemma nov6_e : nov6 g.w g.a g.b g.c g.x g.z g.X g.Z h.w h.a h.b h.c h.x h.z h.X h.Z = ov6 g h := rfl
lemma nsov_e : nsov g.w g.a g.b g.c g.x g.z g.X g.Z h.w h.a h.b h.c h.x h.z h.X h.Z = ip g.f (Sy h.f) := by
  rw [ipB.im g.t]; simp only [G6.ip, sum_range_succ, sum_range_zero, zero_add]; /-> ⊢ … = (ov6 g (h.im 0) + ov6 g (h.im 1) + ov6 g (h.im 2) + ov6 g (h.im 3)) / 4 -/ rfl
lemma nmul3_e : nmul3 u.w u.s u.x u.z v.w v.s v.x v.z f = (u.mul v).fl f := rfl
lemma ntn_e : ntn u.w u.s u.x u.z v.w v.s v.x v.z f = (tn u v).fl f := rfl
lemma nmulx_e : nmulx g.w g.a g.b g.c g.x g.z g.X g.Z v.w v.s v.x v.z f = (g.mulx v).fl f := rfl
lemma nmulr_e : nmulr g.w g.a g.b g.c g.x g.z g.X g.Z v.w v.s v.x v.z f = (g.mulr v).fl f := rfl
lemma nmul_e : nmul g.w g.a g.b g.c g.x g.z g.X g.Z h.w h.a h.b h.c h.x h.z h.X h.Z f = (g.mul h).fl f := rfl
lemma nzk_e (t) : nzk u.w u.s u.x u.z v.w v.s v.x v.z t f = (zk u v _ (ppos t)).fl f := rfl
lemma fsc3 (k) : fsc k (u.fl f) f = (u.sc k).fl f := by unfold fsc G3.fl; /-> ⊢ (if f = 0 then k * if f = 0 then u.w else if f = 1 then u.s else if f = 2 then u.x else u.z else if f = 0 then u.w else if f = 1 then u.s else if f = 2 then u.x else u.z) = if f = 0 then (u.sc k).w else if f = 1 then (u.sc k).s else if f = 2 then (u.sc k).x else (u.sc k).z -/ split_ifs <;> rfl
lemma fsc6 (k) : fsc k (g.fl f) f = (g.sc k).fl f := by unfold fsc G6.fl; split_ifs <;> rfl
lemma fht6 (k) : fht k (g.fl f) f = (g.heat k).fl f := by rcases f with _|_|_|f <;> simp [fht, G6.fl, G6.heat]
lemma fmi3 : fmi (u.fl f) f = u.mi.fl f := by rcases f with _|_|_|f <;> simp [fmi, G3.fl, G3.mi]
end
def Gl (p : ℕ) : G3 := ⟨V3 p 0, Numerics.pos (V3 p 1), V3 p 2, V3 p 3, ppos _⟩
def Ve (v p : ℕ) := Gl (vs v + p)
lemma gl_e (v p f) : gl (vs v + p) f = (Ve v p).fl f := rfl
def Vf (v : ℕ) := S3 (vn v) (Ve v)
@[fun_prop] lemma Vf_r (v) : Rapid (Vf v) := S3_r _ _
def Ec (k i : ℕ) : G6 := ⟨EC k i 0, Numerics.pos (EC k i 1), Numerics.pos (EC k i 2), |EC k i 3|, EC k i 4, EC k i 5, EC k i 6, EC k i 7, ppos _, ppos _, abs_nonneg _⟩
lemma eg_e (k i s f) : eg k i s f = ((Ec k i).im s).fl f := by rcases s with _|_|_|s <;> rfl
def Ph (k : ℕ) := Sy (S6 (Numerics.ne k) (Ec k))
lemma Ph_cl (k) : Cl (Ph k) := S6_cl _ _
@[fun_prop] lemma Ph_t (k) : Trial (Ph k) := (Ph_cl k).trial
@[fun_prop] lemma Ph_r (k) : Rapid (Ph k) := (Ph_t k).rapid
lemma Ph_e (k) : Ph k = fun p => ∑ i ∈ range (Numerics.ne k), Sy (Ec k i).f p := Sy_sum _ _
macro "num" "[" l:Lean.Parser.Tactic.simpLemma,* "]" : tactic => `(tactic| simp only [fl3, fl6, nov3_e, nds3_e, nco3_e, nov6_e, nsov_e, nmul3_e, ntn_e, nmulx_e, nmulr_e, nmul_e, nzk_e, fsc3, fsc6, fht6, fmi3, gl_e, eg_e, im0, $l,*])
lemma Vf_m (H : N1.Facts) {v} (h : v < 9) (x) : Vf v (mir x) = Vf v x := by
  have k (p) (hp : p ∈ range (vn v)) := H.1 v h p (mem_range.1 hp)
  --> k : ∀ p ∈ range (vn v), vm v p < vn v ∧ vm v (vm v p) = p ∧ V3 (vs v + vm v p) 0 = V3 (vs v + p) 0 ∧ V3 (vs v + vm v p) 1 = V3 (vs v + p) 1 ∧ V3 (vs v + vm v p) 2 = -V3 (vs v + p) 2 ∧ V3 (vs v + vm v p) 3 = V3 (vs v + p) 3
  refine sum_nbij' (vm v) (vm v) (fun p hp => mem_range.2 (k p hp).1) (fun p hp => mem_range.2 (k p hp).1) (fun p hp => (k p hp).2.1) (fun p hp => (k p hp).2.1) fun p hp => ?_
  --> p : ℕ;  hp : p ∈ range (vn v)  ⊢ (Ve v p).f (mir x) = (Ve v (vm v p)).f x
  rw [← G3.mi_f]; /-> ⊢ (Ve v p).mi.f x = (Ve v (vm v p)).f x -/ simp only [G3.f, G3.mi, Ve, Gl, (k p hp).2.2]
lemma Vn_e (y) : Vn y = -∑ j ∈ range 3, cq j * ‖y - pt (cx j) (cz j)‖⁻¹ := by
  simp [Vn, nuclei, sum_range_succ, cq, cx, cz, pt]; /-> ⊢ -‖y - !₂[-0.662, 0, -1.671]‖⁻¹ + -‖y - !₂[0.662, 0, -1.671]‖⁻¹ + -(4 / ‖y - !₂[0, 0, 0.836]‖) = -‖y - !₂[-0.662, 0, -1.671]‖⁻¹ + (-‖y - !₂[0.662, 0, -1.671]‖⁻¹ + -(4 * ‖y - !₂[0, 0, 0.836]‖⁻¹)) -/ ring
def Vt (v : ℕ) : F3 := fun y => Vf v y + Vn y
@[fun_prop] lemma Vt_w (v) : Weight (Vt v) := (Vf_r v).weight.add Vn_w
lemma Vt_m (H : N1.Facts) {v} (h : v < 9) (x) : Vt v (mir x) = Vt v x := by
  simp only [Vt, Vf_m H h, Vn_e, mirpt, mir.norm_map]; simp [sum_range_succ, cq, cx, cz]; /-> ⊢ -‖x - pt 0.662 (-1.671)‖⁻¹ + (-‖x - pt (-0.662) (-1.671)‖⁻¹ + -(4 * ‖x - pt 0 0.836‖⁻¹)) = -‖x - pt (-0.662) (-1.671)‖⁻¹ + (-‖x - pt 0.662 (-1.671)‖⁻¹ + -(4 * ‖x - pt 0 0.836‖⁻¹)) -/ ring
lemma Vt_i {E : Type} [NormedAddCommGroup E] [NormedSpace ℝ E] [FiniteDimensional ℝ E] [MeasureSpace E] [BorelSpace E] [(volume : Measure E).IsAddHaarMeasure]
    (A : E → Space) (hA : Onto A) {f : E → ℝ} (h : Rapid f) (v) : ∫ y, Vt v (A y) * f y =
    (∑ m ∈ range (vn v), ∫ y, (Ve v m).f (A y) * f y) - ∑ j ∈ range 3, cq j * ∫ y, ‖A y - pt (cx j) (cz j)‖⁻¹ * f y := by
  have a (m) (_ : m ∈ range (vn v)) := (((Ve v m).r.weight.comp hA).mul_rapid h).integrable
  --> a : ∀ m ∈ range (vn v), Integrable (fun x => (Ve v m).f (A x) * f x) volume
  have b (j) (_ : j ∈ range 3) := ((Weight.inv_norm (hA.sub_const (pt (cx j) (cz j)))).mul_rapid h).integrable.const_mul (cq j)
  --> b : ∀ j ∈ range 3, Integrable (fun x => cq j * (‖A x - pt (cx j) (cz j)‖⁻¹ * f x)) volume
  simp only [Vt, Vf, S3, Vn_e, ← sub_eq_add_neg, sub_mul, sum_mul, mul_assoc]
  --> ⊢ ∫ (y : E), ∑ i ∈ range (vn v), (Ve v i).f (A y) * f y - ∑ x ∈ range 3, cq x * (‖A y - pt (cx x) (cz x)‖⁻¹ * f y) = …
  rw [integral_sub (integrable_finsetSum _ a) (integrable_finsetSum _ b), integral_finsetSum _ a, integral_finsetSum _ b]; /-> ⊢ (∑ i ∈ range (vn v), ∫ (a : E), (Ve v i).f (A a) * f a) - ∑ i ∈ range 3, ∫ (a : E), cq i * (‖A a - pt (cx i) (cz i)‖⁻¹ * f a) = … -/ simp only [integral_const_mul]
lemma npot_e (v) (h : G3) : npot v h.w h.s h.x h.z = ∫ y, Vt v y * h.f y := by
  rw [Vt_i (fun y => y) .id h.r]; num [npot, G3.cou, ncf_e h.hs]; simp only [← G3.ip]; /-> ⊢ ∑ x ∈ range (vn v), ip (Ve v x).f h.f - ∑ x ∈ range 3, cq x * (h.w * cf h.s (nn2 (h.x - cx x) (h.z - cz x))) = (∑ m ∈ range (vn v), ∫ (y : Space), (Ve v m).f y * h.f y) - ∑ x ∈ range 3, cq x * (h.w * cf h.s (n2 (h.x - cx x) (h.z - cz x))) -/ rfl
lemma nel_e (v c) (g h : G6) : nel v c g.w g.a g.b g.c g.x g.z g.X g.Z h.w h.a h.b h.c h.x h.z h.X h.Z = KK (Vt v) 1 c g.f h.f := by
  rw [KK, potV (Vt_w v) g.t h.t]
  --> ⊢ … = 1 * kin g.f h.f + (pot (fun p => Vt v p.1) g.f h.f + pot (fun p => Vt v p.2) g.f h.f - pot WW g.f h.f) + c * ip g.f h.f
  num [nel, pot, ← G6.mul_f]
  rw [G6.ix _ (Vt_w v), G6.iy _ (Vt_w v), G6.iW, ← npot_e, ← npot_e, G6.kin, G6.ip, one_mul, ncf_e (add_pos (G6.ha _) (G6.hb _))]; rfl
lemma tria (n) (K : ℕ → ℕ → ℝ) (h : ∀ i j, K i j = K j i) : ∑ i ∈ range n, ∑ j ∈ range n, K i j = ∑ i ∈ range n, (K i i + 2 * ∑ j ∈ range i, K i j) := …  -- left out, as it's much like another proof
lemma Bil.ph {B} (b : Bil B) (k l) : B (Ph k) (Ph l) = ∑ i ∈ range (Numerics.ne k), ∑ j ∈ range (Numerics.ne l), B (Sy (Ec k i).f) (Sy (Ec l j).f) := by
  rw [Ph_e k, b.sum _ _ (by fp) (Ph_t l), Ph_e]; /-> ⊢ (∑ i ∈ range (ne k), B (Sy (Ec k i).f) fun p => ∑ i ∈ range (ne l), Sy (Ec l i).f p) = … -/ exact sum_congr rfl fun i _ => b.sum' _ _ (by fp) (by fp)
lemma sel_e (H : N1.Facts) {v} (h : v < 9) (c k l i j) : sel v c k l i j = KK (Vt v) 1 c (Sy (Ec k i).f) (Sy (Ec l j).f) := by
  rw [(KKB (Vt_w v) 1 c).sysy (KKI (Vt_m H h) _ _) (G6.t _) (G6.t _), (KKB (Vt_w v) 1 c).im (G6.t _)]; /-> ⊢ sel v c k l i j = (∑ s ∈ range 4, KK (Vt v) 1 c (Ec k i).f ((Ec l j).im s).f) / 4 -/ num [sel, nel_e]
lemma Ko_e (H : N1.Facts) {v} (h : v < 9) (c k l) : Ko v c k l = KK (Vt v) 1 c (Ph k) (Ph l) := by
  simp only [(KKB (Vt_w v) 1 c).ph, Ko, sel_e H h]
lemma Kd_e (H : N1.Facts) {v} (h : v < 9) (c k) : Kd v c k = KK (Vt v) 1 c (Ph k) (Ph k) := by
  rw [(KKB (Vt_w v) 1 c).ph, tria _ _ fun _ _ => (KKB (Vt_w v) 1 c).comm _ _]; /-> ⊢ Kd v c k = ∑ i ∈ range (ne k), (KK (Vt v) 1 c (Sy (Ec k i).f) (Sy (Ec k i).f) + 2 * ∑ j ∈ range i, KK (Vt v) 1 c (Sy (Ec k i).f) (Sy (Ec k j).f)) -/ simp only [Kd, sel_e H h]
lemma Og_e (k) (g : G6) : Og k g.w g.a g.b g.c g.x g.z g.X g.Z = ip g.f (Ph k) := by rw [Ph_e, ipB.sum' _ _ (by fp) g.t]; /-> ⊢ Og k g.w g.a g.b g.c g.x g.z g.X g.Z = ∑ i ∈ range (ne k), ip g.f (Sy (Ec k i).f) -/ num [Og]
lemma Od_e (k) : Od k = ip (Ph k) (Ph k) := by
  num [Od, Og_e]; rw [← ipB.sum _ _ (by fp) (Ph_t k)]; /-> ⊢ ip (fun x => ∑ i ∈ range (ne k), (Ec k i).f x) (Ph k) = ip (Ph k) (Ph k) -/ exact (ipB.sysy ipI (S6_t _ _) (S6_t _ _)).symm
lemma ts_V {f} (h : Rapid f) (a b) : ip f (ts (Vf a) (Vf b)) = ∑ p ∈ range (vn a), ∑ q ∈ range (vn b), ip f (tn (Ve a p) (Ve b q)).f := by
  simp (disch := fp) only [← ipF.sum']; congr 1; ext; /-> x✝ : Space × Space  ⊢ ts (Vf a) (Vf b) x✝ = ∑ i ∈ range (vn a), ∑ i_1 ∈ range (vn b), (tn (Ve a i) (Ve b i_1)).f x✝ -/ simp only [tn_f, ts, Vf, S3, sum_mul_sum]
lemma Ot_e (k a b) : Ot k a b = ip (Ph k) (ts (Vf a) (Vf b)) := by rw [ts_V (Ph_r k)]; /-> ⊢ Ot k a b = ∑ p ∈ range (vn a), ∑ q ∈ range (vn b), ip (Ph k) (tn (Ve a p) (Ve b q)).f -/ num [Ot, Og_e, ipF.comm (Ph k)]
lemma Ov_e (a b) : Ov a b = ip (Vf a) (Vf b) := by unfold Vf S3; rw [ipF.sums _ _ _ _ (by fp) (by fp)]; /-> ⊢ Ov a b = ∑ i ∈ range (vn a), ∑ j ∈ range (vn b), ip (Ve a i).f (Ve b j).f -/ num [Ov, G3.ip]
def Ch (v : ℕ) : F3 := fun x => ∑ i ∈ range (vn v), (Ve v i).ch x
@[fun_prop] lemma Ch_r (v) : Rapid (Ch v) := by unfold Ch; /-> ⊢ Rapid fun x => ∑ i ∈ range (vn v), (Ve v i).ch x -/ fp
lemma co_Ch {f} (h : Rapid f) (v) : co f (Ch v) = ip f (Vf v) := by
  unfold Ch Vf S3; rw [coF.sum' _ _ (by fp) h, ipF.sum' _ _ (by fp) h]; /-> ⊢ ∑ i ∈ range (vn v), co f (Ve v i).ch = ∑ i ∈ range (vn v), ip f (Ve v i).f -/ simp only [G3.co_ch _ h]
lemma Dv_e (v) : Dv v = co (Ch v) (Ch v) := by
  rw [co_Ch (Ch_r v), ipF.comm]; unfold Ch Vf S3; rw [ipF.sums _ _ _ _ (by fp) (by fp)]; /-> ⊢ Dv v = ∑ i ∈ range (vn v), ∑ j ∈ range (vn v), ip (Ve v i).f (Ve v j).ch -/ num [Dv, G3.ip_ch]
def ap {X : Type} (n : ℕ) (f g : ℕ → X) (m : ℕ) := if m < n then f m else g (m - n)
lemma ap_sum {X : Type} (F : X → ℝ) (n k f g) : ∑ m ∈ range (n+k), F (ap n f g m) = ∑ m ∈ range n, F (f m) + ∑ m ∈ range k, F (g m) := by
  rw [sum_range_add]; /-> ⊢ ∑ x ∈ range n, F (ap n f g x) + ∑ x ∈ range k, F (ap n f g (n + x)) = … -/ congr 1 <;> refine sum_congr rfl fun m h => ?_ <;> simp [ap, mem_range.1 h]
lemma blocks (o : ℕ → ℕ) (n) (h : ∀ i < n, o i ≤ o (i+1)) (F : ℕ → ℝ) : o 0 ≤ o n ∧
    ∑ i ∈ range n, ∑ m ∈ range (o (i+1) - o i), F (o i + m) = ∑ m ∈ range (o n - o 0), F (o 0 + m) := by
  simp only [← sum_Ico_eq_sum_range]
  --> ⊢ o 0 ≤ o n ∧ ∑ x ∈ range n, ∑ k ∈ Ico (o x) (o (x + 1)), F k = ∑ k ∈ Ico (o 0) (o n), F k
  induction n with
  --> h : ∀ i < 0, o i ≤ o (i + 1)
  --> ⊢ o 0 ≤ o 0 ∧ ∑ x ∈ range 0, ∑ k ∈ Ico (o x) (o (x + 1)), F k = ∑ k ∈ Ico (o 0) (o 0), F k
  | zero => simp
  | succ n ih =>
    --> ih : (∀ i < n, o i ≤ o (i + 1)) → o 0 ≤ o n ∧ ∑ x ∈ range n, ∑ k ∈ Ico (o x) (o (x + 1)), F k = ∑ k ∈ Ico (o 0) (o n), F k
    --> h : ∀ i < n + 1, o i ≤ o (i + 1)
    --> ⊢ o 0 ≤ o (n + 1) ∧ ∑ x ∈ range (n + 1), ∑ k ∈ Ico (o x) (o (x + 1)), F k = ∑ k ∈ Ico (o 0) (o (n + 1)), F k
    have k := ih fun i a => h i (by omega); have l := h n (by omega)
    --> k : o 0 ≤ o n ∧ ∑ x ∈ range n, ∑ k ∈ Ico (o x) (o (x + 1)), F k = ∑ k ∈ Ico (o 0) (o n), F k
    --> l : o n ≤ o (n + 1)
    exact ⟨k.1.trans l, by rw [sum_range_succ, k.2, sum_Ico_consecutive _ k.1 l]⟩
def Zk (i : ℕ) := zk (Ve 9 i) (Ve 9 i) _ (ppos (zt i))
lemma cq0 (j) : 0 < cq j := by unfold cq; split_ifs <;> norm_num
lemma cell (g : ℕ → ℝ) (n : ℕ) (x : ℝ) : ∃ i < n+1, (i ≠ 0 → g (i-1) ≤ x) ∧ (i ≠ n → x < g i) := by
  induction n with
  --> ⊢ ∃ i < 0 + 1, (i ≠ 0 → g (i - 1) ≤ x) ∧ (i ≠ 0 → x < g i)
  | zero => simp
  | succ n ih =>
    --> ih : ∃ i < n + 1, (i ≠ 0 → g (i - 1) ≤ x) ∧ (i ≠ n → x < g i)
    --> ⊢ ∃ i < n + 1 + 1, (i ≠ 0 → g (i - 1) ≤ x) ∧ (i ≠ n + 1 → x < g i)
    obtain ⟨i, a, b, c⟩ := ih
    --> i : ℕ;  a : i < n + 1;  b : i ≠ 0 → g (i - 1) ≤ x;  c : i ≠ n → x < g i
    by_cases h : g n ≤ x
    --> h : g n ≤ x
    · exact ⟨n+1, by omega, fun _ => h, by simp⟩
    --> h : ¬g n ≤ x
    · exact ⟨i, by omega, b, by grind⟩
end MU
end
end

-- Module Kn
def Kn.Facts : Prop :=
  (∀ «i» : ℕ, «i» < (40000 : ℕ) → ((|((Nat.cast (Numerics.«ET» «i») : ℝ) - ((72057594037927936 : ℝ) * (Real.exp (-((Nat.cast «i» : ℝ) / (1024 : ℝ))))))|) ≤ (1 : ℝ))) ∧
  (((72057594037927936 : ℝ) * (Real.exp (-(39 : ℝ)))) ≤ (1 : ℝ)) ∧
  (∀ «i» : ℕ, «i» < (16384 : ℕ) → ((|((Nat.cast (Numerics.«LT» «i») : ℝ) - ((6597069766656 : ℝ) * (Real.log (((Nat.cast («i» + (16384 : ℕ)) : ℝ)) * (562949953421312 : ℝ)))))|) ≤ (0.55 : ℝ))) ∧
  (∀ «i» : ℕ, «i» < (8192 : ℕ) → ((|((Nat.cast (Numerics.«LP» «i») : ℝ) - ((6597069766656 : ℝ) * (Real.log (Nat.cast (Numerics.«PT» «i») : ℝ))))|) ≤ (0.55 : ℝ))) ∧
  True
section
set_option maxHeartbeats 1000000
noncomputable section
namespace MU
open QM Real Finset Filter Topology
open Numerics
lemma fl (a b : ℕ) (h : 0 < b) : ((a / b : ℕ) : ℝ) ≤ a / b ∧ (a : ℝ) / b ≤ (a / b : ℕ) + 1 :=
  ⟨Nat.cast_div_le, by have := Nat.lt_floor_add_one ((a:ℝ)/b); rw [Nat.floor_div_eq_div] at this; exact this.le⟩
lemma dm (a b : ℕ) : (a : ℝ) = b * (a / b : ℕ) + (a % b : ℕ) := by exact_mod_cast (Nat.div_add_mod a b).symm
lemma kpoly_ok {f : ℕ} (h : f < 4294967296) : |1 - kpoly f / 2^42 - exp (-(f / 2^42))| ≤ 3e-13 := by
  have hf : (f:ℝ) ≤ 4294967296 := by exact_mod_cast h.le
  have f0 := f.cast_nonneg (α := ℝ)
  --> f0 : 0 ≤ ↑f
  have e := Real.exp_bound (x := -(f / 2^42)) (by rw [abs_le]; constructor <;> linarith) (n := 4) (by norm_num)
  --> e : |rexp (-(↑f / 2 ^ 42)) - ∑ m ∈ range 4, (-(↑f / 2 ^ 42)) ^ m / ↑m.factorial| ≤ |(-(↑f / 2 ^ 42))| ^ 4 * (↑(Nat.succ 4) / (↑(Nat.factorial 4) * ↑4))
  have b : |-((f:ℝ) / 2^42)| ≤ 1/1024 := by rw [abs_le]; /-> ⊢ -(1 / 1024) ≤ -(↑f / 2 ^ 42) ∧ -(↑f / 2 ^ 42) ≤ 1 / 1024 -/ constructor <;> linarith
  grw [b] at e
  --> e : … ≤ (1 / 1024) ^ 4 * …
  simp only [sum_range_succ, sum_range_zero, Nat.factorial] at e
  --> e : |rexp (-(↑f / 2 ^ 42)) - (0 + (-(↑f / 2 ^ 42)) ^ 0 / ↑1 + (-(↑f / 2 ^ 42)) ^ 1 / ↑(Nat.succ 0 * 1) + (-(↑f / 2 ^ 42)) ^ 2 / ↑(Nat.succ 1 * (Nat.succ 0 * 1)) + (-(↑f / 2 ^ 42)) ^ 3 / ↑(Nat.succ 2 * (Nat.succ 1 * (Nat.succ 0 * 1))))| ≤ (1 / 1024) ^ 4 * (↑(Nat.succ 4) / (↑(Nat.succ 3 * (Nat.succ 2 * (Nat.succ 1 * (Nat.succ 0 * 1)))) * ↑4))
  unfold kpoly; extract_lets g
  --> g : ℕ  ⊢ |1 - ↑(f + g * f / 13194139533312 - g) / 2 ^ 42 - rexp (-(↑f / 2 ^ 42))| ≤ 3e-13
  have a := fl (f*f) 8796093022208 (by norm_num); rw [show f*f/8796093022208 = g from rfl] at a
  --> a : ↑g ≤ ↑(f * f) / ↑8796093022208 ∧ ↑(f * f) / ↑8796093022208 ≤ ↑g + 1
  have l : g ≤ f := Nat.div_le_of_le_mul (by nlinarith)
  have c := fl (g*f) 13194139533312 (by norm_num)
  --> c : ↑(g * f / 13194139533312) ≤ ↑(g * f) / ↑13194139533312 ∧ ↑(g * f) / ↑13194139533312 ≤ ↑(g * f / 13194139533312) + 1
  rw [Nat.cast_sub (by omega)]; push_cast at *; rw [abs_le] at *
  --> b : -(1 / 1024) ≤ -(↑f / 2 ^ 42) ∧ -(↑f / 2 ^ 42) ≤ 1 / 1024
  --> e : -((1 / 1024) ^ 4 * (5 / (24 * 4))) ≤ rexp (-(↑f / 2 ^ 42)) - (0 + (-(↑f / 2 ^ 42)) ^ 0 / 1 + (-(↑f / 2 ^ 42)) ^ 1 / 1 + (-(↑f / 2 ^ 42)) ^ 2 / 2 + (-(↑f / 2 ^ 42)) ^ 3 / 6) ∧ rexp (-(↑f / 2 ^ 42)) - (0 + (-(↑f / 2 ^ 42)) ^ 0 / 1 + (-(↑f / 2 ^ 42)) ^ 1 / 1 + (-(↑f / 2 ^ 42)) ^ 2 / 2 + (-(↑f / 2 ^ 42)) ^ 3 / 6) ≤ (1 / 1024) ^ 4 * (5 / (24 * 4))
  --> a : ↑g ≤ ↑f * ↑f / 8796093022208 ∧ ↑f * ↑f / 8796093022208 ≤ ↑g + 1
  --> c : ↑(g * f / 13194139533312) ≤ ↑g * ↑f / 13194139533312 ∧ ↑g * ↑f / 13194139533312 ≤ ↑(g * f / 13194139533312) + 1
  --> ⊢ -3e-13 ≤ 1 - (↑f + ↑(g * f / 13194139533312) - ↑g) / 2 ^ 42 - rexp (-(↑f / 2 ^ 42)) ∧ 1 - (↑f + ↑(g * f / 13194139533312) - ↑g) / 2 ^ 42 - rexp (-(↑f / 2 ^ 42)) ≤ 3e-13
  constructor <;> linarith [mul_le_mul_of_nonneg_right a.1 f0, mul_le_mul_of_nonneg_right a.2 f0]
lemma kmul_ok (e g : ℕ) (h : g ≤ 2^42) : |kmul e g - e * (1 - g / 2^42 : ℝ)| ≤ 1 := by
  have : (e / 16777216 * g + e % 16777216 * g / 16777216) / 262144 = e * g / 2^42 := by
    have := congrArg (· * g) (Nat.div_add_mod e 16777216); simp only [add_mul, mul_assoc] at this; /-> this : 16777216 * (e / 16777216 * g) + e % 16777216 * g = e * g -/ omega
  rw [kmul, this, Nat.cast_sub (Nat.div_le_of_le_mul (by nlinarith)), abs_le]
  --> ⊢ -1 ≤ ↑e - ↑(e * g / 2 ^ 42) - ↑e * (1 - ↑g / 2 ^ 42) ∧ ↑e - ↑(e * g / 2 ^ 42) - ↑e * (1 - ↑g / 2 ^ 42) ≤ 1
  have := fl (e*g) (2^42) (by norm_num); push_cast at this ⊢; /-> this : ↑(e * g / 4398046511104) ≤ ↑e * ↑g / 4398046511104 ∧ ↑e * ↑g / 4398046511104 ≤ ↑(e * g / 4398046511104) + 1  ⊢ -1 ≤ ↑e - ↑(e * g / 4398046511104) - ↑e * (1 - ↑g / 2 ^ 42) ∧ ↑e - ↑(e * g / 4398046511104) - ↑e * (1 - ↑g / 2 ^ 42) ≤ 1 -/ constructor <;> linarith
lemma tiny (H : Kn.Facts) {y : ℝ} (h : 39 ≤ y) : 2^56 * exp (-y) ≤ 1 := by
  linarith [H.2.1, exp_le_exp.2 (neg_le_neg h)]
lemma kexp_ok (H : Kn.Facts) (y : ℕ) : |kexp y - 2^56 * exp (-(y / 2^42))| ≤ 4e-13 * (2^56 * exp (-(y / 2^42))) + 2 := by
  unfold kexp; split_ifs with h
  --> h : y / 4294967296 < 40000
  --> ⊢ |↑(kmul (ET (y / 4294967296)) (kpoly (y % 4294967296))) - 2 ^ 56 * rexp (-(↑y / 2 ^ 42))| ≤ …
  · have m := Nat.mod_lt y (show 0 < 4294967296 by norm_num)
    --> m : y % 4294967296 < 4294967296
    have p := kpoly_ok m; have t := H.1 _ h
    --> p : |1 - ↑(kpoly (y % 4294967296)) / 2 ^ 42 - rexp (-(↑(y % 4294967296) / 2 ^ 42))| ≤ 3e-13
    --> t : |↑(ET (y / 4294967296)) - 72057594037927936 * rexp (-(↑(y / 4294967296) / 1024))| ≤ 1
    rw [show exp (-((y:ℝ)/2^42)) = exp (-((y/4294967296 : ℕ)/1024)) * exp (-((y%4294967296 : ℕ)/2^42)) by
      rw [← exp_add]; congr 1; have := dm y 4294967296; push_cast at this; /-> this : ↑y = 4294967296 * ↑(y / 4294967296) + ↑(y % 4294967296)  ⊢ -(↑y / 2 ^ 42) = -(↑(y / 4294967296) / 1024) + -(↑(y % 4294967296) / 2 ^ 42) -/ linarith]
    --> ⊢ |… - 2 ^ 56 * (rexp (-(↑(y / 4294967296) / 1024)) * rexp (-(↑(y % 4294967296) / 2 ^ 42)))| ≤ 4e-13 * (2 ^ 56 * (rexp (-(↑(y / 4294967296) / 1024)) * rexp (-(↑(y % 4294967296) / 2 ^ 42)))) + 2
    generalize y % 4294967296 = f at *; generalize y / 4294967296 = i at *
    --> f : ℕ;  m : f < 4294967296;  p : |1 - ↑(kpoly f) / 2 ^ 42 - rexp (-(↑f / 2 ^ 42))| ≤ 3e-13;  i : ℕ
    --> h : i < 40000;  t : |↑(ET i) - 72057594037927936 * rexp (-(↑i / 1024))| ≤ 1
    --> ⊢ |↑(kmul (ET i) (kpoly f)) - 2 ^ 56 * (rexp (-(↑i / 1024)) * rexp (-(↑f / 2 ^ 42)))| ≤ 4e-13 * (2 ^ 56 * (rexp (-(↑i / 1024)) * rexp (-(↑f / 2 ^ 42)))) + 2
    have hf : (f:ℝ) ≤ 4294967296 := by exact_mod_cast m.le
    have l : 0.99 ≤ exp (-((f:ℝ)/2^42)) := by linarith [add_one_le_exp (-((f:ℝ)/2^42))]
    rw [abs_le] at p t ⊢
    --> p : -3e-13 ≤ … ∧ 1 - ↑(kpoly f) / 2 ^ 42 - rexp (-(↑f / 2 ^ 42)) ≤ 3e-13
    --> t : -1 ≤ ↑(ET i) - 72057594037927936 * rexp (-(↑i / 1024)) ∧ ↑(ET i) - 72057594037927936 * rexp (-(↑i / 1024)) ≤ 1
    --> ⊢ -(… + 2) ≤ ↑(kmul (ET i) (kpoly f)) - 2 ^ 56 * (rexp (-(↑i / 1024)) * rexp (-(↑f / 2 ^ 42))) ∧ ↑(kmul (ET i) (kpoly f)) - 2 ^ 56 * (rexp (-(↑i / 1024)) * rexp (-(↑f / 2 ^ 42))) ≤ 4e-13 * (2 ^ 56 * (rexp (-(↑i / 1024)) * rexp (-(↑f / 2 ^ 42)))) + 2
    have g : 0 ≤ 1 - (kpoly f : ℝ)/2^42 := by linarith
    have k := abs_le.1 (kmul_ok (ET i) (kpoly f) (by exact_mod_cast (by linarith : (kpoly f : ℝ) ≤ 2^42)))
    --> k : -1 ≤ ↑(kmul (ET i) (kpoly f)) - ↑(ET i) * (1 - ↑(kpoly f) / 2 ^ 42) ∧ ↑(kmul (ET i) (kpoly f)) - ↑(ET i) * (1 - ↑(kpoly f) / 2 ^ 42) ≤ 1
    have e := (exp_pos (-((i:ℝ)/1024))).le
    --> e : 0 ≤ rexp (-(↑i / 1024))
    constructor <;> linarith [mul_le_mul_of_nonneg_right t.1 g, mul_le_mul_of_nonneg_right t.2 g, mul_le_mul_of_nonneg_right p.1 e,
      mul_le_mul_of_nonneg_right p.2 e, mul_le_mul_of_nonneg_right l e, (kpoly f).cast_nonneg (α := ℝ)]
  --> h : ¬y / 4294967296 < 40000
  --> ⊢ |↑0 - 2 ^ 56 * rexp (-(↑y / 2 ^ 42))| ≤ 4e-13 * (2 ^ 56 * rexp (-(↑y / 2 ^ 42))) + 2
  · have : (39*2^42 : ℝ) ≤ y := by exact_mod_cast (by omega : 39*2^42 ≤ y)
    have := tiny H (y := y/2^42) (by linarith)
    --> this : 2 ^ 56 * rexp (-(↑y / 2 ^ 42)) ≤ 1
    rw [abs_le]; push_cast; /-> ⊢ -(… + 2) ≤ 0 - 2 ^ 56 * rexp (-(↑y / 2 ^ 42)) ∧ 0 - 2 ^ 56 * rexp (-(↑y / 2 ^ 42)) ≤ 4e-13 * (2 ^ 56 * rexp (-(↑y / 2 ^ 42))) + 2 -/ constructor <;> linarith [exp_pos (-((y:ℝ)/2^42))]
lemma kdiv_ok (y d : ℕ) (h : 0 < d) : kdiv y d = y * 65536 * 65536 / d := by
  have k (a : ℕ) : a / d * 65536 + a % d * 65536 / d = a * 65536 / d := by
    rw [← Nat.mul_add_div h, ← mul_assoc, ← add_mul, Nat.div_add_mod]
  simp only [kdiv]; /-> ⊢ (y / d * 65536 + y % d * 65536 / d) * 65536 + y % d * 65536 % d * 65536 / d = y * 65536 * 65536 / d -/ rw [k, Nat.mod_mul_mod, k]
lemma klog_ok (H : Kn.Facts) {d : ℕ} (a : 9223372036854775808 ≤ d) (b : d ≤ 18446744073709551615) : |klog d - 6597069766656 * log d| ≤ 2.2 := by
  unfold klog; extract_lets i x
  --> i x : ℕ
  --> ⊢ |↑(Numerics.LT (i - 16384) + 3 * (x - x / 8 * (x / 8) / 17592186044416) / 256) - 6597069766656 * log ↑d| ≤ 2.2
  have i1 : 16384 ≤ i := by omega
  have t := H.2.2.1 (i - 16384) (by omega); rw [Nat.sub_add_cancel i1] at t
  --> t : |↑(Numerics.LT (i - 16384)) - 6597069766656 * log (↑i * 562949953421312)| ≤ 0.55
  have i2 : (16384:ℝ) ≤ i := by exact_mod_cast i1
  have f1 := fl (d % 562949953421312) i (by omega)
  --> f1 : ↑(d % 562949953421312 / i) ≤ ↑(d % 562949953421312) / ↑i ∧ ↑(d % 562949953421312) / ↑i ≤ ↑(d % 562949953421312 / i) + 1
  have r : ((d % 562949953421312 : ℕ) : ℝ) ≤ 562949953421312 := by exact_mod_cast (by omega : d % 562949953421312 ≤ 562949953421312)
  set z : ℝ := (d % 562949953421312 : ℕ) / i with hz
  change (x:ℝ) ≤ z ∧ z ≤ x + 1 at f1
  have z0 : 0 ≤ z := by positivity
  have z1 : z ≤ 2^35 := by rw [hz, div_le_iff₀ (by positivity)]; /-> ⊢ ↑(d % 562949953421312) ≤ 2 ^ 35 * ↑i -/ linarith
  rw [show (d:ℝ) = i * 562949953421312 * (1 + z / 2^49) by
    have := dm d 562949953421312; push_cast at this; rw [hz]; field_simp; linarith, log_mul (by positivity) (by positivity)]
  --> ⊢ |… - 6597069766656 * (log (↑i * 562949953421312) + log (1 + z / 2 ^ 49))| ≤ 2.2
  clear hz; clear_value z x i
  have bb : |-(z/2^49)| ≤ 1/16384 := by rw [abs_le]; /-> ⊢ -(1 / 16384) ≤ -(z / 2 ^ 49) ∧ -(z / 2 ^ 49) ≤ 1 / 16384 -/ constructor <;> linarith
  have e := abs_log_sub_add_sum_range_le (bb.trans_lt (by norm_num)) 3
  --> e : |∑ i ∈ range 3, (-(z / 2 ^ 49)) ^ (i + 1) / (↑i + 1) + log (1 - -(z / 2 ^ 49))| ≤ |(-(z / 2 ^ 49))| ^ (3 + 1) / (1 - |(-(z / 2 ^ 49))|)
  have e := e.trans (show _ ≤ (1/16384 : ℝ)^4/(1-1/16384) by gcongr)
  --> e : … ≤ (1 / 16384) ^ 4 / (1 - 1 / 16384)
  simp only [sum_range_succ, sum_range_zero, sub_neg_eq_add] at e
  --> e : |0 + (-(z / 2 ^ 49)) ^ (0 + 1) / (↑0 + 1) + (-(z / 2 ^ 49)) ^ (1 + 1) / (↑1 + 1) + (-(z / 2 ^ 49)) ^ (2 + 1) / (↑2 + 1) + log (1 + z / 2 ^ 49)| ≤ (1 / 16384) ^ 4 / (1 - 1 / 16384)
  have f2 := fl x 8 (by norm_num); have x8 := Nat.div_le_self x 8; generalize x / 8 = h at *
  --> h : ℕ;  f2 : ↑h ≤ ↑x / ↑8 ∧ ↑x / ↑8 ≤ ↑h + 1;  x8 : h ≤ x
  --> ⊢ |↑(Numerics.LT (i - 16384) + 3 * (x - h * h / 17592186044416) / 256) - …| ≤ 2.2
  have f3 := fl (h*h) 17592186044416 (by norm_num)
  --> f3 : ↑(h * h / 17592186044416) ≤ ↑(h * h) / ↑17592186044416 ∧ ↑(h * h) / ↑17592186044416 ≤ ↑(h * h / 17592186044416) + 1
  have h0 := h.cast_nonneg (α := ℝ)
  --> h0 : 0 ≤ ↑h
  have xx : x ≤ 2^35 := by exact_mod_cast f1.1.trans z1
  have l : h*h/17592186044416 ≤ x := Nat.div_le_of_le_mul (Nat.mul_le_mul (by omega) x8)
  have f4 := fl (3*(x - h*h/17592186044416)) 256 (by norm_num)
  --> f4 : ↑(3 * (x - h * h / 17592186044416) / 256) ≤ ↑(3 * (x - h * h / 17592186044416)) / ↑256 ∧ ↑(3 * (x - h * h / 17592186044416)) / ↑256 ≤ ↑(3 * (x - h * h / 17592186044416) / 256) + 1
  push_cast [l] at f2 f3 f4 e ⊢; rw [abs_le] at e t ⊢
  --> t : -0.55 ≤ … ∧ ↑(Numerics.LT (i - 16384)) - 6597069766656 * log (↑i * 562949953421312) ≤ 0.55
  --> f2 : ↑h ≤ ↑x / 8 ∧ ↑x / 8 ≤ ↑h + 1
  --> f3 : ↑(h * h / 17592186044416) ≤ ↑h * ↑h / 17592186044416 ∧ ↑h * ↑h / 17592186044416 ≤ ↑(h * h / 17592186044416) + 1
  --> f4 : … ≤ 3 * (↑x - ↑(h * h / 17592186044416)) / 256 ∧ 3 * (↑x - ↑(h * h / 17592186044416)) / 256 ≤ …
  --> e : -((1 / 16384) ^ 4 / (1 - 1 / 16384)) ≤ 0 + (-(z / 2 ^ 49)) ^ 1 / (0 + 1) + (-(z / 2 ^ 49)) ^ 2 / (1 + 1) + (-(z / 2 ^ 49)) ^ 3 / (2 + 1) + log (1 + z / 2 ^ 49) ∧ 0 + (-(z / 2 ^ 49)) ^ 1 / (0 + 1) + (-(z / 2 ^ 49)) ^ 2 / (1 + 1) + (-(z / 2 ^ 49)) ^ 3 / (2 + 1) + log (1 + z / 2 ^ 49) ≤ (1 / 16384) ^ 4 / (1 - 1 / 16384)
  --> ⊢ -2.2 ≤ ↑(Numerics.LT (i - 16384)) + ↑(3 * (x - h * h / 17592186044416) / 256) - … ∧ ↑(Numerics.LT (i - 16384)) + ↑(3 * (x - h * h / 17592186044416) / 256) - 6597069766656 * (log (↑i * 562949953421312) + log (1 + z / 2 ^ 49)) ≤ 2.2
  constructor <;> linarith [pow_le_pow_left₀ z0 z1 3, pow_nonneg z0 3, pow_le_pow_left₀ h0 (show h ≤ z/8 by linarith) 2,
    pow_le_pow_left₀ z0 (show z ≤ 8*h+9 by linarith) 2]
lemma kq_ok (H : Kn.Facts) (y d p hi lo : ℕ) (a : 9223372036854775808 ≤ d*p) {Y : ℝ} (hy : |y - Y| ≤ 2.8) :
    let t : ℝ := 2^56 * exp (-(Y/2^42 + (4194304*hi+lo : ℕ)/(65536*d)))
    |kq y d p (d*p/65536) hi lo - t| ≤ 1.6e-12 * t + 2 := by
  have d0 : 0 < d := Nat.pos_of_ne_zero (by rintro rfl; /-> a : 9223372036854775808 ≤ 0 * p  ⊢ False -/ simp at a)
  have p0 : 0 < p := Nat.pos_of_ne_zero (by rintro rfl; /-> a : 9223372036854775808 ≤ d * 0  ⊢ False -/ simp at a)
  rw [abs_le] at hy
  --> hy : -2.8 ≤ ↑y - Y ∧ ↑y - Y ≤ 2.8
  unfold kq; extract_lets t h
  --> t : ℝ;  h : ℕ
  --> ⊢ |↑(if h < d then kexp (y + kdiv (h * p + lo % 4194304 * p / 4194304) (d * p / 65536)) else 0) - t| ≤ 16e-13 * t + 2
  split_ifs with c
  --> c : h < d
  --> ⊢ |↑(kexp (y + kdiv (h * p + lo % 4194304 * p / 4194304) (d * p / 65536))) - t| ≤ 16e-13 * t + 2
  · rw [kdiv_ok _ _ (by omega), show h*p + lo % 4194304 * p / 4194304 = (4194304*hi+lo)*p/4194304 by
      rw [← Nat.mul_add_div (by norm_num), ← mul_assoc, ← add_mul]; congr 2; /-> ⊢ 4194304 * h + lo % 4194304 = 4194304 * hi + lo -/ omega]
    --> ⊢ |↑(kexp (y + (4194304 * hi + lo) * p / 4194304 * 65536 * 65536 / (d * p / 65536))) - t| ≤ 16e-13 * t + 2
    have c' : 4194304*hi+lo ≤ 4194304*d := by omega
    simp only [t]; clear t; generalize 4194304*hi+lo = X at *
    --> X : ℕ;  c' : X ≤ 4194304 * d
    --> ⊢ |↑(kexp (y + X * p / 4194304 * 65536 * 65536 / (d * p / 65536))) - 2 ^ 56 * rexp (-(Y / 2 ^ 42 + ↑X / (65536 * ↑d)))| ≤ 16e-13 * (2 ^ 56 * rexp (-(Y / 2 ^ 42 + ↑X / (65536 * ↑d)))) + 2
    have f1 := fl (X*p) 4194304 (by norm_num); generalize X*p/4194304 = Z at *
    --> Z : ℕ;  f1 : ↑Z ≤ ↑(X * p) / ↑4194304 ∧ ↑(X * p) / ↑4194304 ≤ ↑Z + 1
    --> ⊢ |↑(kexp (y + Z * 65536 * 65536 / (d * p / 65536))) - …| ≤ …
    have m1 : 2^47 ≤ d*p/65536 := by omega
    have f2 := fl (d*p) 65536 (by norm_num); generalize d*p/65536 = m at *
    --> m : ℕ;  m1 : 2 ^ 47 ≤ m;  f2 : ↑m ≤ ↑(d * p) / ↑65536 ∧ ↑(d * p) / ↑65536 ≤ ↑m + 1
    --> ⊢ |↑(kexp (y + Z * 65536 * 65536 / m)) - …| ≤ …
    have f3 := fl (Z*65536*65536) m (by omega); generalize Z*65536*65536/m = Q at *
    --> Q : ℕ;  f3 : ↑Q ≤ ↑(Z * 65536 * 65536) / ↑m ∧ ↑(Z * 65536 * 65536) / ↑m ≤ ↑Q + 1
    --> ⊢ |↑(kexp (y + Q)) - …| ≤ …
    have m0 : (0:ℝ) < m := by positivity
    rify at c' m1
    --> c' : ↑X ≤ 4194304 * ↑d;  m1 : 2 ^ 47 ≤ ↑m
    have q0 : (0:ℝ) ≤ X/(65536*d) := by positivity
    have q1 : (X:ℝ)/(65536*d) ≤ 64 := by rw [div_le_iff₀ (by positivity)]; /-> ⊢ ↑X ≤ 64 * (65536 * ↑d) -/ linarith
    have q2 : (X:ℝ)*p = X/(65536*d)*65536*(d*p) := by field_simp
    generalize (X:ℝ)/(65536*d) = q at *
    --> q : ℝ;  q0 : 0 ≤ q;  q1 : q ≤ 64;  q2 : ↑X * ↑p = q * 65536 * (↑d * ↑p)
    --> ⊢ |↑(kexp (y + Q)) - 2 ^ 56 * rexp (-(Y / 2 ^ 42 + q))| ≤ 16e-13 * (2 ^ 56 * rexp (-(Y / 2 ^ 42 + q))) + 2
    push_cast at f1 f2 f3
    --> f1 : ↑Z ≤ ↑X * ↑p / 4194304 ∧ ↑X * ↑p / 4194304 ≤ ↑Z + 1
    --> f2 : ↑m ≤ ↑d * ↑p / 65536 ∧ ↑d * ↑p / 65536 ≤ ↑m + 1
    --> f3 : ↑Q ≤ ↑Z * 65536 * 65536 / ↑m ∧ ↑Z * 65536 * 65536 / ↑m ≤ ↑Q + 1
    have u : (Z:ℝ)*65536*65536/m ≤ q*2^42+2 := by rw [div_le_iff₀ m0]; /-> ⊢ ↑Z * 65536 * 65536 ≤ (q * 2 ^ 42 + 2) * ↑m -/ linarith [mul_le_mul_of_nonneg_left f2.2 q0]
    have l : q*2^42-1 ≤ (Z:ℝ)*65536*65536/m := by rw [le_div_iff₀ m0]; /-> ⊢ (q * 2 ^ 42 - 1) * ↑m ≤ ↑Z * 65536 * 65536 -/ linarith [mul_le_mul_of_nonneg_left f2.1 q0]
    have k := abs_le.1 (kexp_ok H (y+Q)); push_cast at k
    --> k : -(4e-13 * (2 ^ 56 * rexp (-((↑y + ↑Q) / 2 ^ 42))) + 2) ≤ ↑(kexp (y + Q)) - 2 ^ 56 * rexp (-((↑y + ↑Q) / 2 ^ 42)) ∧ ↑(kexp (y + Q)) - 2 ^ 56 * rexp (-((↑y + ↑Q) / 2 ^ 42)) ≤ 4e-13 * (2 ^ 56 * rexp (-((↑y + ↑Q) / 2 ^ 42))) + 2
    have E (a b : ℝ) (h : a ≤ b + 1.1e-12) : exp a * (1 - 1.1e-12) ≤ exp b := by
      rw [show b = a + (b-a) by ring, exp_add]; gcongr; /-> ⊢ 1 - 11e-13 ≤ rexp (b - a) -/ linarith [add_one_le_exp (b-a)]
    have e1 := E (-(Y/2^42+q)) (-((y+Q)/2^42)) (by linarith)
    --> e1 : rexp (-(Y / 2 ^ 42 + q)) * (1 - 11e-13) ≤ rexp (-((↑y + ↑Q) / 2 ^ 42))
    have e2 := E (-((y+Q)/2^42)) (-(Y/2^42+q)) (by linarith)
    --> e2 : rexp (-((↑y + ↑Q) / 2 ^ 42)) * (1 - 11e-13) ≤ rexp (-(Y / 2 ^ 42 + q))
    rw [abs_le]; /-> ⊢ -(… + 2) ≤ ↑(kexp (y + Q)) - 2 ^ 56 * rexp (-(Y / 2 ^ 42 + q)) ∧ ↑(kexp (y + Q)) - 2 ^ 56 * rexp (-(Y / 2 ^ 42 + q)) ≤ 16e-13 * (2 ^ 56 * rexp (-(Y / 2 ^ 42 + q))) + 2 -/ constructor <;> linarith only [k.1, k.2, e1, e2, exp_pos (-(Y/2^42+q))]
  --> c : ¬h < d  ⊢ |↑0 - t| ≤ 16e-13 * t + 2
  · have : (64:ℝ) ≤ (4194304*hi+lo : ℕ)/(65536*d) := by rw [le_div_iff₀ (by positivity)]; norm_cast; /-> ⊢ 64 * (65536 * d) ≤ 4194304 * hi + lo -/ omega
    have t1 : t ≤ 1 := tiny H (by linarith [y.cast_nonneg (α := ℝ)])
    have t0 : 0 < t := by positivity
    rw [abs_le]; push_cast; /-> ⊢ -(16e-13 * t + 2) ≤ 0 - t ∧ 0 - t ≤ 16e-13 * t + 2 -/ constructor <;> linarith
def kv (a b c l r n1 n2 n3 : ℕ) : ℝ :=
  2^56 * exp (-((l - r + 6597069766656 * log (a*b+c*(a+b) : ℕ))/2^42 + (b*n1+a*n2+c*n3 : ℕ)/(65536*(a*b+c*(a+b) : ℕ))))
lemma kpair_ok (H : Kn.Facts) {a b c l r n1 n2 n3 m1 m2 m3} (h : kpair a b c l r n1 n2 n3 m1 m2 m3 < 9223372036854775808) :
    |kpair a b c l r n1 n2 n3 m1 m2 m3 - (kv a b c l r n1 n2 n3 + kv a b c l r m1 m2 m3)| ≤ 1.7e-12 * kpair a b c l r n1 n2 n3 m1 m2 m3 + 4.5 := by
  unfold kpair at *; extract_lets d k p e u v at h ⊢
  --> d k p e u v : ℕ  ⊢ (long)
  split_ifs at h ⊢ with g
  swap; /-> g : ¬(k < 8192 ∧ 9223372036854775808 ≤ e ∧ e ≤ 18446744073709551615 ∧ v ≤ u);  h : 9223372036854775808 < 9223372036854775808  ⊢ |↑9223372036854775808 - (kv a b c l r n1 n2 n3 + kv a b c l r m1 m2 m3)| ≤ 17e-13 * ↑9223372036854775808 + 4.5 -/ omega
  --> g : k < 8192 ∧ 9223372036854775808 ≤ e ∧ e ≤ 18446744073709551615 ∧ v ≤ u
  --> h : kq (u - v) d p (e / 65536) (b * (n1 / 4194304) + a * (n2 / 4194304) + c * (n3 / 4194304)) (b * (n1 % 4194304) + a * (n2 % 4194304) + c * (n3 % 4194304)) + kq (u - v) d p (e / 65536) (b * (m1 / 4194304) + a * (m2 / 4194304) + c * (m3 / 4194304)) (b * (m1 % 4194304) + a * (m2 % 4194304) + c * (m3 % 4194304)) < 9223372036854775808
  --> ⊢ (long)
  obtain ⟨g1, g2, g3, g4⟩ := g
  --> g1 : k < 8192;  g2 : 9223372036854775808 ≤ e;  g3 : e ≤ 18446744073709551615;  g4 : v ≤ u  ⊢ (long)
  have z := mul_ne_zero_iff.1 (show d*p ≠ 0 by change e ≠ 0; omega)
  --> z : d ≠ 0 ∧ p ≠ 0  ⊢ (long)
  have hy : |(u - v : ℕ) - (l - r + 6597069766656 * log d)| ≤ 2.8 := by
    have x := klog_ok H g2 g3; have y := H.2.2.2.1 k g1
    --> x : |↑(klog e) - 6597069766656 * log ↑e| ≤ 2.2;  y : |↑(LP k) - 6597069766656 * log ↑(PT k)| ≤ 0.55
    rw [show log e = log d + log (PT k) by rw [← log_mul (mod_cast z.1) (mod_cast z.2)]; norm_cast] at x
    --> x : |↑(klog e) - 6597069766656 * (log ↑d + log ↑(PT k))| ≤ 2.2
    rw [Nat.cast_sub g4]; simp only [u, v]; push_cast; rw [abs_le] at *; /-> x : -2.2 ≤ … ∧ ↑(klog e) - 6597069766656 * (log ↑d + log ↑(PT k)) ≤ 2.2;  y : -0.55 ≤ ↑(LP k) - 6597069766656 * log ↑(PT k) ∧ ↑(LP k) - 6597069766656 * log ↑(PT k) ≤ 0.55  ⊢ -2.8 ≤ ↑l + ↑(klog e) - (↑(LP k) + ↑r) - (↑l - ↑r + 6597069766656 * log ↑d) ∧ ↑l + ↑(klog e) - (↑(LP k) + ↑r) - (↑l - ↑r + 6597069766656 * log ↑d) ≤ 2.8 -/ constructor <;> linarith
  have K (n1 n2 n3) := kq_ok H (u-v) d p (b*(n1/4194304)+a*(n2/4194304)+c*(n3/4194304)) (b*(n1%4194304)+a*(n2%4194304)+c*(n3%4194304)) g2 hy
  have s (n1 n2 n3) : 4194304*(b*(n1/4194304)+a*(n2/4194304)+c*(n3/4194304))+(b*(n1%4194304)+a*(n2%4194304)+c*(n3%4194304)) = b*n1+a*n2+c*n3 := by
    linear_combination b * Nat.div_add_mod n1 4194304 + a * Nat.div_add_mod n2 4194304 + c * Nat.div_add_mod n3 4194304
  simp only [s] at K
  --> K : ∀ (n1 n2 n3 : ℕ), |↑(kq (u - v) d p (d * p / 65536) (b * (n1 / 4194304) + a * (n2 / 4194304) + c * (n3 / 4194304)) (b * (n1 % 4194304) + a * (n2 % 4194304) + c * (n3 % 4194304))) - 2 ^ 56 * rexp (-((↑l - ↑r + 6597069766656 * log ↑d) / 2 ^ 42 + ↑(b * n1 + a * n2 + c * n3) / (65536 * ↑d)))| ≤ 16e-13 * (2 ^ 56 * rexp (-((↑l - ↑r + 6597069766656 * log ↑d) / 2 ^ 42 + ↑(b * n1 + a * n2 + c * n3) / (65536 * ↑d)))) + 2
  --> ⊢ (long)
  have fin {x y : ℕ} {s t : ℝ} (a : |x-s| ≤ 1.6e-12*s+2) (b : |y-t| ≤ 1.6e-12*t+2) : |(x+y : ℕ) - (s+t)| ≤ 1.7e-12*(x+y : ℕ)+4.5 := by
    push_cast; rw [abs_le] at a b ⊢; /-> a : -(16e-13 * s + 2) ≤ ↑x - s ∧ ↑x - s ≤ 16e-13 * s + 2;  b : -(16e-13 * t + 2) ≤ ↑y - t ∧ ↑y - t ≤ 16e-13 * t + 2  ⊢ -(17e-13 * (↑x + ↑y) + 4.5) ≤ ↑x + ↑y - (s + t) ∧ ↑x + ↑y - (s + t) ≤ 17e-13 * (↑x + ↑y) + 4.5 -/ constructor <;> linarith only [a.1, a.2, b.1, b.2, x.cast_nonneg (α := ℝ), y.cast_nonneg (α := ℝ)]
  exact fin (K _ _ _) (K _ _ _)
lemma sd_ok (x y : ℕ) : (sd x y : ℝ) = (x - y)^2 := by
  rcases le_total x y with h | h <;> simp [sd, h] <;> ring
end MU
end
end

-- Module N2
def N2.Facts : Prop :=
  (∀ «k» : ℕ, «k» < (3 : ℕ) → (((0 : ℝ) < (Numerics.«Kk» «k»)) ∧ (((0 : ℕ) < (Numerics.«nt» «k»)) ∧ (((Numerics.«tt» «k» (0 : ℕ)) = (0 : ℝ)) ∧ (((Numerics.«Tg» (0 : ℕ)) = (0 : ℝ)) ∧ (((1 : ℝ) ≤ (((Numerics.«Tg» (Numerics.«Tn»)) + (Numerics.«Kk» «k»)) * (Numerics.«tw» «k» (0 : … (the rest restates the numerics in Lean)
section
set_option maxHeartbeats 1000000
noncomputable section
namespace MU
open QM Real Finset Filter Topology
open Numerics
def Cv (k i s j m : ℕ) : G3 := ⟨xL k i s j * V3 (vs (xid k i s j) + m) 0, Numerics.pos (xL k i s j * V3 (vs (xid k i s j) + m) 1), cx j, cz j, ppos _⟩
lemma cv_e (k i s j m f) : cv k i s j m f = (Cv k i s j m).fl f := rfl
def Pv (k i s : ℕ) := ap (vn 0) (Ve 0) (ap (cn k i s 0) (fun m => (Cv k i s 0 m).sc (-cq 0)) (ap (cn k i s 1) (fun m => (Cv k i s 1 m).sc (-cq 1)) fun m => (Cv k i s 2 m).sc (-cq 2)))
lemma pv_e (k i s m f) : pv k i s m f = (Pv k i s m).fl f := by num [pv, cv_e, Pv, ap, apply_ite (G3.fl · f)]
def Item (k y i m : ℕ) : G6 := if y < 2 then ((Ec k i).im y).mulx (Pv k i y m) else if y = 2 then
  ap 1 (fun _ => (Ec k i).sc (Kc k + Ks k * (2 / Numerics.pos (tau k i)))) (ap 1 (fun _ => ((Ec k i).heat (Numerics.pos (tau k i))).sc (-(Ks k * (2 / Numerics.pos (tau k i)))))
    fun m => ((Ec k i).mulr (Cv k i 0 3 m)).sc (-1)) m
  else if y = 3 then (tn (Ve 2 i) (Ve (4+k) m)).sc (C1 k) else if y = 4 then (tn (Ve (A2 k) i) (Ve (B2 k) m)).sc (C2 k) else (Zk i).sc (-1)
lemma item_e (k y i m f) : item k y i m f = (Item k y i m).fl f := by num [item, pv_e, cv_e, Item, ap, Zk, apply_ite (G6.fl · f)]
lemma nce_e (g : G3) (k i s j) : cerr g (cx j) (cz j) (cn k i s j) (Cv k i s j) = nce g.w g.s g.x g.z k i s j := rfl
lemma pot_i (V : F3) (f) (g : G6) : ∫ p : EE, V p.1 * (f p * g.f p) = pot (fun p => V p.1) f g.f := rfl
lemma side {f} (h : Test f) (k i s) (hs : s < 2) : |pot (fun p => Vt 0 p.1) f ((Ec k i).im s).f - ∑ m ∈ range (ni k s i), ip f (Item k s i m).f| ≤ √(8 * kin f f) * ce1 k i s := by
  have c (j) := abs_le.1 (coul_x h ((Ec k i).im s) (cx j) (cz j) (cn k i s j) (Cv k i s j) fun _ => ⟨rfl, rfl⟩)
  num [ce1, gg]
  --> ⊢ … ≤ √(8 * kin f f) * ∑ x ∈ range 3, cq x * √(nce (((Ec k i).im s).mul ((Ec k i).im s)).w ((((Ec k i).im s).mul ((Ec k i).im s)).a + (((Ec k i).im s).mul ((Ec k i).im s)).c) (((Ec k i).im s).mul ((Ec k i).im s)).x (((Ec k i).im s).mul ((Ec k i).im s)).z k i s x)
  simp only [nce_e, G6.my, G6.sw] at c
  simp only [ni, Item, hs, if_true, Pv]; generalize (Ec k i).im s = g at *
  --> g : G6
  --> ⊢ |pot (fun p => Vt 0 p.1) f g.f - ∑ x ∈ range (vn 0 + (cn k i s 0 + (cn k i s 1 + cn k i s 2))), ip f (g.mulx (ap (vn 0) (Ve 0) (ap (cn k i s 0) (fun m => (Cv k i s 0 m).sc (-cq 0)) (ap (cn k i s 1) (fun m => (Cv k i s 1 m).sc (-cq 1)) fun m => (Cv k i s 2 m).sc (-cq 2))) x)).f| ≤ √(8 * kin f f) * ∑ x ∈ range 3, cq x * √(nce (g.mul g).w ((g.mul g).a + (g.mul g).c) (g.mul g).x (g.mul g).z k i s x)
  have e (v : G3) : ∫ p, v.f p.1 * (f p * g.f p) = ip f (g.mulx v).f := by unfold ip; congr 1; ext; rw [G6.mulx_f]; /-> x✝ : Space × Space  ⊢ v.f x✝.1 * (f x✝ * g.f x✝) = f x✝ * (g.f x✝ * v.f x✝.1) -/ ring
  have e2 (v : G3) (a) : ip f (g.mulx (v.sc a)).f = a * ip f (g.mulx v).f := by simp only [← e, G3.sc_f, mul_assoc, integral_const_mul]
  rw [pot, Vt_i (fun p : EE => p.1) .fst (by fp)]
  --> ⊢ |((∑ m ∈ range (vn 0), ∫ (y : Space × Space), (Ve 0 m).f y.1 * (f y * g.f y)) - ∑ j ∈ range 3, cq j * ∫ (y : Space × Space), ‖y.1 - pt (cx j) (cz j)‖⁻¹ * (f y * g.f y)) - …| ≤ …
  simp only [ap_sum (fun v => ip f (g.mulx v).f), e, e2, ← mul_sum, sum_range_succ, sum_range_zero, show cq 0 = 4 from rfl, show cq 1 = 1 from rfl, show cq 2 = 1 from rfl]
  simp only [pot] at c
  rw [abs_le]; constructor <;> linarith [c 0, c 1, c 2]
lemma one_ecg {f} (h : Test f) (sw : Sw f = f) (k i) : |KK (Vt 0) (Ks k) (Kc k) f (Ec k i).f - ∑ y ∈ range 3, ∑ m ∈ range (ni k y i), ip f (Item k y i m).f| ≤
    √(8 * kin f f) * ce k i + nr ip f * fde k i := by
  have a := abs_le.1 (side h k i 0 (by omega)); have b := abs_le.1 (side h k i 1 (by omega))
  --> a : -(√(8 * kin f f) * ce1 k i 0) ≤ pot (fun p => Vt 0 p.1) f ((Ec k i).im 0).f - ∑ m ∈ range (ni k 0 i), ip f (Item k 0 i m).f ∧ pot (fun p => Vt 0 p.1) f ((Ec k i).im 0).f - ∑ m ∈ range (ni k 0 i), ip f (Item k 0 i m).f ≤ √(8 * kin f f) * ce1 k i 0
  --> b : -(√(8 * kin f f) * ce1 k i 1) ≤ pot (fun p => Vt 0 p.1) f ((Ec k i).im 1).f - ∑ m ∈ range (ni k 1 i), ip f (Item k 1 i m).f ∧ pot (fun p => Vt 0 p.1) f ((Ec k i).im 1).f - ∑ m ∈ range (ni k 1 i), ip f (Item k 1 i m).f ≤ √(8 * kin f f) * ce1 k i 1
  have c := coul_r h (Ec k i) (cn k i 0 3) (Cv k i 0 3) fun _ => ⟨rfl, rfl⟩
  --> c : |pot WW f (Ec k i).f - ∑ i_1 ∈ range (cn k i 0 3), ip f ((Ec k i).mulr (Cv k i 0 3 i_1)).f| ≤ √(8 * kin f f) * √(cerr ((Ec k i).mul (Ec k i)).mr 0 0 (cn k i 0 3) (Cv k i 0 3))
  have d := mul_le_mul_of_nonneg_left ((Ec k i).fd h (ppos (tau k i))) (abs_nonneg (Ks k))
  --> d : |Ks k| * |kin f (Ec k i).f - 2 / pos (tau k i) * (ip f (Ec k i).f - ip f ((Ec k i).heat (pos (tau k i))).f)| ≤ |Ks k| * (nr ip f * (pos (tau k i) * (Ec k i).fe))
  rw [← abs_mul] at d
  --> d : |Ks k * (kin f (Ec k i).f - …)| ≤ …
  have e1 : fde k i = |Ks k| * (Numerics.pos (tau k i) * (Ec k i).fe) := by num [fde]; /-> ⊢ |Ks k| * (pos (tau k i) * nfe (Ec k i).w (Ec k i).a (Ec k i).b (Ec k i).c (Ec k i).x (Ec k i).z (Ec k i).X (Ec k i).Z) = … -/ rfl
  have e2 : ce k i = ce1 k i 0 + ce1 k i 1 + √(cerr ((Ec k i).mul (Ec k i)).mr (cx 3) (cz 3) (cn k i 0 3) (Cv k i 0 3)) := by num [ce, gg, nce_e, G6.mr]
  rw [show cx 3 = 0 from rfl, show cz 3 = 0 from rfl] at e2
  --> e2 : ce k i = ce1 k i 0 + ce1 k i 1 + √(cerr ((Ec k i).mul (Ec k i)).mr 0 0 (cn k i 0 3) (Cv k i 0 3))
  have e3 : pot (fun p => Vt 0 p.1) (Sw f) (Sw (Ec k i).f) = pot (fun p => Vt 0 p.2) f (Ec k i).f := (iswap _).symm
  rw [sw, G6.sw_f] at e3
  --> e3 : pot (fun p => Vt 0 p.1) f (Ec k i).sw.f = pot (fun p => Vt 0 p.2) f (Ec k i).f
  rw [im0] at a; rw [show (Ec k i).im 1 = (Ec k i).sw from rfl, e3] at b
  --> a : -(√(8 * kin f f) * ce1 k i 0) ≤ pot (fun p => Vt 0 p.1) f (Ec k i).f - … ∧ pot (fun p => Vt 0 p.1) f (Ec k i).f - … ≤ √(8 * kin f f) * ce1 k i 0
  --> b : -(√(8 * kin f f) * ce1 k i 1) ≤ pot (fun p => Vt 0 p.2) f (Ec k i).f - … ∧ pot (fun p => Vt 0 p.2) f (Ec k i).f - … ≤ √(8 * kin f f) * ce1 k i 1
  rw [KK, potV (Vt_w 0) h.trial (G6.t _), e1, e2, sum_range_succ _ 2]
  generalize hS : ∑ y ∈ range 2, ∑ m ∈ range (ni k y i), ip f (Item k y i m).f = S
  --> S : ℝ;  hS : ∑ y ∈ range 2, ∑ m ∈ range (ni k y i), ip f (Item k y i m).f = S
  --> ⊢ |Ks k * kin f (Ec k i).f + (pot (fun p => Vt 0 p.1) f (Ec k i).f + pot (fun p => Vt 0 p.2) f (Ec k i).f - pot WW f (Ec k i).f) + Kc k * ip f (Ec k i).f - (S + ∑ m ∈ range (ni k 2 i), ip f (Item k 2 i m).f)| ≤ √(8 * kin f f) * (ce1 k i 0 + ce1 k i 1 + √(cerr ((Ec k i).mul (Ec k i)).mr 0 0 (cn k i 0 3) (Cv k i 0 3))) + nr ip f * (|Ks k| * (pos (tau k i) * (Ec k i).fe))
  simp only [sum_range_succ, sum_range_zero] at hS
  --> hS : 0 + ∑ m ∈ range (ni k 0 i), ip f (Item k 0 i m).f + ∑ m ∈ range (ni k 1 i), ip f (Item k 1 i m).f = S
  simp only [ni, Item, lt_irrefl, if_false, if_true, ap_sum (fun v : G6 => ip f v.f), sum_range_one, G6.sc_f, ipF.mul', ← mul_sum]
  --> ⊢ |… - (S + ((Kc k + Ks k * (2 / pos (tau k i))) * ip f (Ec k i).f + (-(Ks k * (2 / pos (tau k i))) * ip f ((Ec k i).heat (pos (tau k i))).f + -1 * ∑ i_1 ∈ range (cn k i 0 3), ip f ((Ec k i).mulr (Cv k i 0 3 i_1)).f)))| ≤ …
  rw [abs_le] at c d ⊢; constructor <;> linarith
def Res (k : ℕ) (t : ℝ) : F6 := fun p => ∑ y ∈ range 6, ∑ i ∈ range (nc k y), ∑ m ∈ range (ni k y i), ((Item k y i m).heat t).f p
@[fun_prop] lemma Res_t (k t) : Trial (Res k t) := by unfold Res; /-> ⊢ Trial fun p => ∑ y ∈ range 6, ∑ i ∈ range (nc k y), ∑ m ∈ range (ni k y i), ((Item k y i m).heat t).f p -/ fp
def Lf (k : ℕ) (f : F6) := KK (Vt 0) (Ks k) (Kc k) f (S6 (Numerics.ne k) (Ec k)) + C1 k * ip f (ts (Vf 2) (Vf (4+k))) + C2 k * ip f (ts (Vf (A2 k)) (Vf (B2 k))) - ip f (S6 (nc k 5) Zk)
lemma ts_w {f} (h : Trial f) (n v) : ip f (S6 n v) = ∑ i ∈ range n, ip f (v i).f := ipB.sum' _ _ (by fp) h
lemma all_ecg {f} (h : Test f) (sw : Sw f = f) (k) {κ a} (hκ : 0 < κ) (ha : AA κ f ≤ a) :
    |Lf k f - ip f (Res k 0)| ≤ √a * ∑ i ∈ range (Numerics.ne k), (√8 * ce k i + fde k i / √κ) := by
  have r := h.rapid
  --> r : Rapid f
  have e : Lf k f - ip f (Res k 0) = ∑ i ∈ range (Numerics.ne k), (KK (Vt 0) (Ks k) (Kc k) f (Ec k i).f - ∑ y ∈ range 3, ∑ m ∈ range (ni k y i), ip f (Item k y i m).f) := by
    rw [Lf, ts_w h.trial, sum_sub_distrib, sum_comm]; unfold Res S6
    simp (disch := fp) only [ipF.sum', G6.heat0, ts_V r, (KKB (Vt_w 0) _ _).sum' _ _ (fun i => (Ec k i).t) h.trial]
    rw [sum_range_succ _ 5, sum_range_succ _ 4, sum_range_succ _ 3, sum_congr (s₁ := range 3) rfl fun y hy => by rw [nc, if_pos (mem_range.1 hy)]]
    generalize ∑ y ∈ range 3, ∑ i ∈ range (Numerics.ne k), ∑ m ∈ range (ni k y i), ip f (Item k y i m).f = S
    --> S : ℝ  ⊢ (long)
    generalize nc k 5 = z
    --> z : ℕ  ⊢ (long)
    simp only [nc, ni, Item, Nat.reduceLT, Nat.reduceEqDiff, if_true, if_false, G6.sc_f, ipF.mul', ← mul_sum, sum_range_one]; ring
  rw [e, mul_sum]; refine (abs_sum_le_sum_abs _ _).trans (sum_le_sum fun i _ => (one_ecg h sw k i).trans ?_)
  --> i : ℕ;  x✝ : i ∈ range (ne k)
  --> ⊢ √(8 * kin f f) * ce k i + nr ip f * fde k i ≤ √a * (√8 * ce k i + fde k i / √κ)
  have c1 (s) : 0 ≤ ce1 k i s := sum_nonneg fun j _ => mul_nonneg (cq0 j).le (sqrt_nonneg _)
  have c0 : 0 ≤ ce k i := add_nonneg (add_nonneg (c1 0) (c1 1)) (sqrt_nonneg _)
  have d0 : 0 ≤ fde k i := mul_nonneg (abs_nonneg _) (mul_nonneg (ppos _).le (mul_nonneg (div_nonneg (by norm_num) (mul_self_nonneg _)) (sqrt_nonneg _)))
  unfold AA at ha
  --> ha : kin f f + κ * ip f f ≤ a
  have x : √(kin f f) ≤ √a := sqrt_le_sqrt (by linarith [mul_nonneg hκ.le (ip0 f)])
  have y : nr ip f ≤ √a / √κ := by rw [← sqrt_div' _ hκ.le]; /-> ⊢ nr ip f ≤ √(a / κ) -/ exact sqrt_le_sqrt ((le_div_iff₀ hκ).2 (by linarith [kin0 f]))
  rw [sqrt_mul (by norm_num)]; grw [x, y]; apply le_of_eq; /-> ⊢ √8 * √a * ce k i + √a / √κ * fde k i = √a * (√8 * ce k i + fde k i / √κ) -/ ring

def IG (h : ℝ) (p : 0 < h) (s : ℝ) (l a b c x z X Z : ℕ) : G6 :=
  ⟨s * (1000000000 * exp (-(l / 4398046511104))), 65536*h*h*(a+1 : ℕ), 65536*h*h*(b+1 : ℕ), 65536*h*h*(c+1 : ℕ), h*(x-67108864), h*(z-67108864), h*(X-67108864), h*(Z-67108864), by positivity, by positivity, by positivity⟩
def Node (h : ℝ) (p : 0 < h) (n : ℕ) := IG h p (if nd n 8 % 2 = 0 then 1 else -1) (nd n 0) (nd n 1) (nd n 2) (nd n 3) (nd n 4) (nd n 5) (nd n 6) (nd n 7)
lemma node_e {h} (p : 0 < h) (n f) : node h n f = (Node h p n).fl f := rfl
lemma kv_e {h} (p : 0 < h) (g g' : G6) (s : ℝ) (a b c l r n1 n2' n3 : ℕ) (w : g'.w = s * (1000000000 * exp (-(l / 4398046511104))))
    (ea : g.a+g'.a = 65536*h*h*a) (eb : g.b+g'.b = 65536*h*h*b) (ec : g.c+g'.c = 65536*h*h*c)
    (e1 : n2 (g.x-g'.x) (g.z-g'.z) = h*h*n1) (e2 : n2 (g.X-g'.X) (g.Z-g'.Z) = h*h*n2') (e3 : n2 (g.x-g'.x-(g.X-g'.X)) (g.z-g'.z-(g.Z-g'.Z)) = h*h*n3) :
    ov6 g g' = 4 * g.w * rscale h r * s * kv a b c l r n1 n2' n3 := by
  have D := g.hD g'
  --> D : 0 < g.D g'
  have e : dt (g.a+g'.a) (g.b+g'.b) (g.c+g'.c) = (65536*h*h)^2 * (a*b+c*(a+b) : ℕ) := by rw [ea, eb, ec, dt]; push_cast; /-> ⊢ 65536 * h * h * ↑a * (65536 * h * h * ↑b) + 65536 * h * h * ↑c * (65536 * h * h * ↑a + 65536 * h * h * ↑b) = (65536 * h * h) ^ 2 * (↑a * ↑b + ↑c * (↑a + ↑b)) -/ ring
  rw [G6.D, e] at D; have D := pos_of_mul_pos_right D (sq_nonneg _)
  --> D✝ : 0 < (65536 * h * h) ^ 2 * ↑(a * b + c * (a + b));  D : 0 < ↑(a * b + c * (a + b))
  rw [ov6, gs6, e, qf, e1, e2, e3, ea, eb, ec, w, kv, rscale]
  generalize ((a*b+c*(a+b) : ℕ) : ℝ) = d at *
  --> d : ℝ;  D✝ : 0 < (65536 * h * h) ^ 2 * d
  --> e : dt (g.a + g'.a) (g.b + g'.b) (g.c + g'.c) = (65536 * h * h) ^ 2 * d;  D : 0 < d  ⊢ (long)
  have k (t q) (ht : 0 < t) : ga t q = exp (-q - log t * (3/2)) := by rw [ga, ← rp32 ht, rpow_def_of_pos ht, exp_sub]
  rw [show nga = ga from rfl, show PI2 = π*π from rfl, ← mul_assoc (π*π), k _ _ (by positivity), k _ _ (by positivity), log_mul (y := d) (by positivity) D.ne']
  have m (A B C E : ℝ) (h : A+B = C+E) : g.w * (s*(1000000000*exp A)) * exp B = 4*g.w*(1000000000*exp C/288230376151711744)*s*(2^56*exp E) := by
    have := congrArg exp h; simp only [exp_add] at this; /-> this : rexp A * rexp B = rexp C * rexp E -/ linear_combination g.w*s*1000000000*this
  apply m; generalize log (π*π*_) = L; push_cast; field_simp; /-> L : ℝ  ⊢ 2 ^ 41 * (-(↑l * 65536 * d * 2) + 4398046511104 * (-((↑b * ↑n1 + ↑a * ↑n2' + ↑c * ↑n3) * 2) - 65536 * d * (L + log d) * 3)) = 65536 * d * 2 ^ 41 * (-(2 * ↑r) - 4398046511104 * L * 3) + -(4398046511104 * (65536 * d * (↑l - ↑r + log d * 6597069766656) + (↑b * ↑n1 + ↑a * ↑n2' + ↑c * ↑n3) * 2 ^ 42)) -/ ring
lemma side_e (H : Kn.Facts) {h} (p : 0 < h) (r) {g g' : G6} {s l a b c x z X Z s' l' a' b' c' x' z' X' Z'} (e : g = IG h p s l a b c x z X Z) (e' : g' = IG h p s' l' a' b' c' x' z' X' Z')
    (v) (hv : v = kside (a+2+a') (b+2+b') (c+c'+2) l' r x z X Z x' z' X' Z') (lt : v < 9223372036854775808) :
    ∃ t, ov6 g g' + ov6 g g'.mi = 4 * g.w * rscale h r * s' * t ∧ |v - t| ≤ 1.7e-12 * v + 4.5 := by
  subst hv
  --> lt : kside (a + 2 + a') (b + 2 + b') (c + c' + 2) l' r x z X Z x' z' X' Z' < 9223372036854775808
  --> ⊢ ∃ t, … ∧ |↑(kside (a + 2 + a') (b + 2 + b') (c + c' + 2) l' r x z X Z x' z' X' Z') - t| ≤ 17e-13 * ↑(kside (a + 2 + a') (b + 2 + b') (c + c' + 2) l' r x z X Z x' z' X' Z') + 4.5
  refine ⟨_, ?_, kpair_ok H lt⟩
  --> ⊢ ov6 g g' + ov6 g g'.mi = 4 * g.w * rscale h r * s' * (kv (a + 2 + a') (b + 2 + b') (c + c' + 2) l' r (sd x x' + sd z z') (sd X X' + sd Z Z') (sd (x + X') (x' + X) + sd (z + Z') (z' + Z)) + kv (a + 2 + a') (b + 2 + b') (c + c' + 2) l' r (sd (x + x') 134217728 + sd z z') (sd (X + X') 134217728 + sd Z Z') (sd (x + x') (X + X') + sd (z + Z') (z' + Z)))
  rw [mul_add (4 * g.w * rscale h r * s')]; subst e e'
  --> ⊢ ov6 (IG h p s l a b c x z X Z) (IG h p s' l' a' b' c' x' z' X' Z') + ov6 (IG h p s l a b c x z X Z) (IG h p s' l' a' b' c' x' z' X' Z').mi = 4 * (IG h p s l a b c x z X Z).w * rscale h r * s' * … + 4 * (IG h p s l a b c x z X Z).w * rscale h r * s' * …
  refine congrArg₂ _ ?_ ?_ <;> apply kv_e p
  --> ⊢ (IG h p s' l' a' b' c' x' z' X' Z').w = s' * (1000000000 * rexp (-(↑l' / 4398046511104)))
  all_goals (simp only [IG, G6.mi, n2]; try (push_cast [sd_ok]; ring))
lemma rowv_le (H : Kn.Facts) {h} (p : 0 < h) (o i) : ∑ j ∈ range i, ip (Node h p (o+i)).f (Sy (Node h p (o+j)).f) ≤ rowv h o i := by
  unfold rowv; extract_lets r a1 a2 a3 a4 a5 a6 a7 v A B w
  --> r a1 a2 a3 a4 a5 a6 a7 : ℕ;  v : ℕ → ℕ;  A B : ℕ;  w : ℝ
  --> ⊢ … ≤ if A < 9223372036854775808 then w * (↑A - 2 * ↑B) + |w| * (17e-13 * ↑A + 9 * ↑i) else ∑ j ∈ range i, nsov (node h (o + i) 0) (node h (o + i) 1) (node h (o + i) 2) (node h (o + i) 3) (node h (o + i) 4) (node h (o + i) 5) (node h (o + i) 6) (node h (o + i) 7) (node h (o + j) 0) (node h (o + j) 1) (node h (o + j) 2) (node h (o + j) 3) (node h (o + j) 4) (node h (o + j) 5) (node h (o + j) 6) (node h (o + j) 7)
  split_ifs with c
  swap; num [node_e p, le_refl]
  --> c : A < 9223372036854775808
  --> ⊢ ∑ j ∈ range i, ip (Node h p (o + i)).f (Sy (Node h p (o + j)).f) ≤ w * (↑A - 2 * ↑B) + |w| * (17e-13 * ↑A + 9 * ↑i)
  refine (sum_le_sum (g := fun j => w * (v j - 2 * (v j * (nd (o+j) 8 % 2 : ℕ))) + |w| * (1.7e-12 * v j + 9)) fun j hj => ?_).trans_eq ?_
  --> j : ℕ;  hj : j ∈ range i
  --> ⊢ … ≤ w * (↑(v j) - 2 * (↑(v j) * ↑(nd (o + j) 8 % 2))) + |w| * (17e-13 * ↑(v j) + 9)
  · have lt : v j < _ := (single_le_sum (f := v) (by simp) hj).trans_lt c
    --> lt : v j < 9223372036854775808
    obtain ⟨t, a, b⟩ := side_e H p r (g := Node h p (o+i)) (g' := Node h p (o+j)) rfl rfl _ rfl (lt_of_le_of_lt (Nat.le_add_right _ _) lt)
    --> t : ℝ
    --> a : ov6 (Node h p (o + i)) (Node h p (o + j)) + ov6 (Node h p (o + i)) (Node h p (o + j)).mi = (4 * (Node h p (o + i)).w * rscale h r * if nd (o + j) 8 % 2 = 0 then 1 else -1) * t
    obtain ⟨u, a', b'⟩ := side_e H p r (g := Node h p (o+i)) (g' := (Node h p (o+j)).sw) rfl
      (show _ = IG h p (if nd (o+j) 8 % 2 = 0 then 1 else -1) (nd (o+j) 0) (nd (o+j) 2) (nd (o+j) 1) (nd (o+j) 3) (nd (o+j) 6) (nd (o+j) 7) (nd (o+j) 4) (nd (o+j) 5) from rfl) _ rfl (lt_of_le_of_lt (Nat.le_add_left _ _) lt)
    --> u : ℝ
    --> a' : ov6 (Node h p (o + i)) (Node h p (o + j)).sw + ov6 (Node h p (o + i)) (Node h p (o + j)).sw.mi = (4 * (Node h p (o + i)).w * rscale h r * if nd (o + j) 8 % 2 = 0 then 1 else -1) * u
    have e : |v j - (t+u)| ≤ 1.7e-12 * v j + 9 := by
      simp only [v, k4f, a1, a2, a3, a4, a5, a6, a7, Nat.cast_add]; rw [abs_le] at b b' ⊢; constructor <;> linarith only [b, b']
    have e := mul_le_mul_of_nonneg_left e (abs_nonneg w); rw [← abs_mul, abs_le] at e
    --> e : -(|w| * (17e-13 * ↑(v j) + 9)) ≤ w * (↑(v j) - (t + u)) ∧ w * (↑(v j) - (t + u)) ≤ |w| * (17e-13 * ↑(v j) + 9)
    have hw : (Node h p (o+i)).w * rscale h r = w := rfl
    rw [mul_assoc 4, hw] at a a'
    --> a : … = (4 * w * …) * t;  a' : … = (4 * w * …) * u
    rw [ipB.sy (G6.t _) (G6.t _)]; simp only [G6.sw_f, G6.mi_f, G6.ip]
    --> ⊢ 4⁻¹ * (ov6 (Node h p (o + i)) (Node h p (o + j)) + ov6 (Node h p (o + i)) (Node h p (o + j)).sw + ov6 (Node h p (o + i)) (Node h p (o + j)).mi + ov6 (Node h p (o + i)) (Node h p (o + j)).sw.mi) ≤ …
    rcases Nat.mod_two_eq_zero_or_one (nd (o+j) 8) with z | z <;> simp only [z, if_true, one_ne_zero, if_false, Nat.cast_zero, Nat.cast_one] at a a' ⊢ <;> linarith only [a, a', e]
  --> ⊢ ∑ i ∈ range i, (w * (↑(v i) - 2 * (↑(v i) * ↑(nd (o + i) 8 % 2))) + |w| * (17e-13 * ↑(v i) + 9)) = …
  · simp only [A, B, Nat.cast_sum, Nat.cast_mul, sum_add_distrib, ← mul_sum, sum_sub_distrib, sum_const, card_range, nsmul_eq_mul]; /-> ⊢ w * (∑ x ∈ range i, ↑(v x) - 2 * ∑ i ∈ range i, ↑(v i) * ↑(nd (o + i) 8 % 2)) + |w| * (17e-13 * ∑ x ∈ range i, ↑(v x) + ↑i * 9) = w * (∑ x ∈ range i, ↑(v x) - 2 * ∑ x ∈ range i, ↑(v x) * ↑(nd (o + x) 8 % 2)) + |w| * (17e-13 * ∑ x ∈ range i, ↑(v x) + 9 * ↑i) -/ ring
lemma gram_le (H : Kn.Facts) {h} (p : 0 < h) (o n) : nr ip (Sy (S6 n fun i => Node h p (o+i))) ≤ √(gram h o n) := by
  apply sqrt_le_sqrt; unfold S6; rw [Sy_sum, ipF.sums _ _ _ _ (fun _ => (Sy_t (G6.t _)).rapid) (fun _ => (Sy_t (G6.t _)).rapid), tria _ _ fun _ _ => ipF.comm _ _]
  --> ⊢ ∑ i ∈ range n, (ip (Sy (Node h p (o + i)).f) (Sy (Node h p (o + i)).f) + 2 * ∑ j ∈ range i, ip (Sy (Node h p (o + i)).f) (Sy (Node h p (o + j)).f)) ≤ gram h o n
  num [gram, node_e p, ipB.sysy ipI (G6.t _) (G6.t _)]
  --> ⊢ ∑ x ∈ range n, (ip (Node h p (o + x)).f (Sy (Node h p (o + x)).f) + 2 * ∑ x_1 ∈ range x, ip (Node h p (o + x)).f (Sy (Node h p (o + x_1)).f)) ≤ ∑ x ∈ range n, (ip (Node h p (o + x)).f (Sy (Node h p (o + x)).f) + 2 * rowv h o x)
  exact sum_le_sum fun i _ => by linarith [rowv_le H p o i]
def Clu (k t y i : ℕ) := S6 (ni k y i + (OF k t y (i+1) - OF k t y i)) (ap (ni k y i) (fun m => (Item k y i m).heat (tt k t)) fun m => (Node _ (ppos (hh k t)) (OF k t y i + m)).sc (-1))
@[fun_prop] lemma Clu_t (k t y i) : Trial (Clu k t y i) := S6_t _ _
lemma clus_e (k t y i) : clus k t y i = nr ip (Clu k t y i) := by
  unfold nr Clu S6; rw [ipF.sums _ _ _ _ (by fp) (by fp), tria _ _ fun _ _ => ipF.comm _ _]
  have e (c : Prop) [Decidable c] (g h : G6) (f) : (if c then g.fl f else h.fl f) = (if c then g else h).fl f := by split_ifs <;> rfl
  simp only [clus, item_e, node_e (ppos _), fht6, fsc6, e]; num [G6.ip, ap]
lemma nim_e (g : G6) (s f) : nim g.w g.a g.b g.c g.x g.z g.X g.Z s f = (g.im s).fl f := by rcases s with _|_|_|s <;> rfl
lemma Sy_im (g : G6) (s) : Sy (g.im s).f = Sy g.f := by
  unfold G6.im; /-> ⊢ Sy (if s = 0 then g else if s = 1 then g.sw else if s = 2 then g.mi else g.sw.mi).f = Sy g.f -/ split_ifs <;> ext <;> simp only [← G6.sw_f, ← G6.mi_f, Sy, Sw, Mi, mir_mir] <;> ring
def G6.less (g : G6) (w : ℝ) : G6 := {g with w := g.w - w}
def Qi (k t c m : ℕ) := ((Node _ (ppos (hh k t)) (qn k t (QA k t c + m))).less
  (if m < QB k t (c+1) - QB k t c then (Node _ (ppos (hh k t)) (QB k t c + m)).w else 0)).im (Qp 6 (qn k t (QA k t c + m)))
lemma qclus_e (k t c) : qclus k t c = nr ip (S6 (QA k t (c+1) - QA k t c) (Qi k t c)) := by
  have e (m f) : qitem k t c m f = (Qi k t c m).fl f := by rw [Qi, ← nim_e]; simp only [qitem, node_e (ppos _), fl6, G6.less]
  unfold nr S6; rw [ipF.sums _ _ _ _ (by fp) (by fp), tria _ _ fun _ _ => ipF.comm _ _]; /-> ⊢ qclus k t c = √(∑ i ∈ range (QA k t (c + 1) - QA k t c), (ip (Qi k t c i).f (Qi k t c i).f + 2 * ∑ j ∈ range i, ip (Qi k t c i).f (Qi k t c j).f)) -/ num [qclus, e, G6.ip]
lemma heat2_le (K : Kn.Facts) (H : N2.Facts) {k t} (hk : k < 3) (ht : t < nt k) :
    nr ip (Sy (S6 (OF k t 6 0 - OF k t 0 0) fun i => Node _ (ppos (hh k t)) (OF k t 0 0 + i))) ≤ heat2 k t := by
  obtain ⟨a, b, d, c⟩ := H.2.2.1 k hk t ht
  --> a : QA k t 0 = 0;  b : QA k t (Qn k t) = OF k t 6 0 - OF k t 0 0
  --> d : ∀ q < QA k t (Qn k t), qperm (OF k t 0 0) q < QA k t (Qn k t) ∧ qinv (OF k t 0 0) (qperm (OF k t 0 0) q) = q
  --> c : ∀ c < Qn k t, QA k t c ≤ QA k t (c + 1) ∧ QB k t c ≤ QB k t (c + 1) ∧ QB k t (c + 1) - QB k t c ≤ QA k t (c + 1) - QA k t c ∧ ∀ m < QB k t (c + 1) - QB k t c, ∀ f < 7, nd (QB k t c + m) (f + 1) = nd (qn k t (QA k t c + m)) (f + 1)
  have e : Sy (S6 (OF k t 6 0 - OF k t 0 0) fun i => Node _ (ppos (hh k t)) (OF k t 0 0 + i)) = fun p =>
      (∑ c ∈ range (Qn k t), Sy (S6 (QA k t (c+1) - QA k t c) (Qi k t c)) p) + Sy (S6 (QB k t (Qn k t) - QB k t 0) fun i => Node _ (ppos (hh k t)) (QB k t 0 + i)) p := by
    ext p; unfold S6; simp only [Sy_sum]
    --> p : Space × Space
    --> ⊢ ∑ i ∈ range (OF k t 6 0 - OF k t 0 0), Sy (Node (pos (hh k t)) ⋯ (OF k t 0 0 + i)).f p = ∑ x ∈ range (Qn k t), ∑ i ∈ range (QA k t (x + 1) - QA k t x), Sy (Qi k t x i).f p + ∑ i ∈ range (QB k t (Qn k t) - QB k t 0), Sy (Node (pos (hh k t)) ⋯ (QB k t 0 + i)).f p
    have i : Set.InjOn (qperm (OF k t 0 0)) (range (QA k t (Qn k t)) : Finset ℕ) := fun p hp q hq e => by
      --> p : ℕ;  hp : p ∈ ↑(range (QA k t (Qn k t)));  q : ℕ;  hq : q ∈ ↑(range (QA k t (Qn k t)))
      --> e : qperm (OF k t 0 0) p = qperm (OF k t 0 0) q  ⊢ p = q
      rw [← (d p (mem_range.1 hp)).2, e, (d q (mem_range.1 hq)).2]
    have s := eq_of_subset_of_card_le (image_subset_iff.2 fun q hq => mem_range.2 (d q (mem_range.1 hq)).1) (card_image_of_injOn i).ge
    --> s : image (qperm (OF k t 0 0)) (range (QA k t (Qn k t))) = range (QA k t (Qn k t))
    have x := (blocks (QA k t) _ (fun i h => (c i h).1) fun q => Sy (Node _ (ppos (hh k t)) (qn k t q)).f p).2
    --> x : ∑ i ∈ range (Qn k t), ∑ m ∈ range (QA k t (i + 1) - QA k t i), Sy (Node (pos (hh k t)) ⋯ (qn k t (QA k t i + m))).f p = ∑ m ∈ range (QA k t (Qn k t) - QA k t 0), Sy (Node (pos (hh k t)) ⋯ (qn k t (QA k t 0 + m))).f p
    simp only [a, Nat.sub_zero, zero_add] at x
    --> x : … = ∑ x ∈ range (QA k t (Qn k t)), Sy (Node (pos (hh k t)) ⋯ (qn k t x)).f p
    rw [← b, ← s, sum_image i, ← (blocks (QB k t) _ (fun i h => (c i h).2.1) fun q => Sy (Node _ (ppos (hh k t)) q).f p).2, ← sum_add_distrib]
    --> ⊢ ∑ x ∈ range (QA k t (Qn k t)), Sy (Node (pos (hh k t)) ⋯ (OF k t 0 0 + qperm (OF k t 0 0) x)).f p = ∑ x ∈ range (Qn k t), (… + ∑ m ∈ range (QB k t (x + 1) - QB k t x), Sy (Node (pos (hh k t)) ⋯ (QB k t x + m)).f p)
    refine x.symm.trans (sum_congr rfl fun j hj => ?_)
    --> j : ℕ;  hj : j ∈ range (Qn k t)
    --> ⊢ ∑ m ∈ range (QA k t (j + 1) - QA k t j), Sy (Node (pos (hh k t)) ⋯ (qn k t (QA k t j + m))).f p = ∑ i ∈ range (QA k t (j + 1) - QA k t j), Sy (Qi k t j i).f p + ∑ m ∈ range (QB k t (j + 1) - QB k t j), Sy (Node (pos (hh k t)) ⋯ (QB k t j + m)).f p
    obtain ⟨-, -, l, e⟩ := c j (mem_range.1 hj)
    --> l : QB k t (j + 1) - QB k t j ≤ QA k t (j + 1) - QA k t j
    --> e : ∀ m < QB k t (j + 1) - QB k t j, ∀ f < 7, nd (QB k t j + m) (f + 1) = nd (qn k t (QA k t j + m)) (f + 1)
    rw [show range (QB k t (j+1) - QB k t j) = (range (QA k t (j+1) - QA k t j)).filter (· < QB k t (j+1) - QB k t j) by ext; simp only [mem_filter, mem_range]; /-> ⊢ a✝ < QB k t (j + 1) - QB k t j ↔ a✝ < QA k t (j + 1) - QA k t j ∧ a✝ < QB k t (j + 1) - QB k t j -/ omega,
      sum_filter, ← sum_add_distrib]
    --> ⊢ … = ∑ x ∈ range (QA k t (j + 1) - QA k t j), (Sy (Qi k t j x).f p + if x < QB k t (j + 1) - QB k t j then Sy (Node (pos (hh k t)) ⋯ (QB k t j + x)).f p else 0)
    refine sum_congr rfl fun m _ => ?_
    --> m : ℕ;  x✝ : m ∈ range (QA k t (j + 1) - QA k t j)
    --> ⊢ … = Sy (Qi k t j m).f p + if m < QB k t (j + 1) - QB k t j then Sy (Node (pos (hh k t)) ⋯ (QB k t j + m)).f p else 0
    rw [Qi, Sy_im]; split_ifs with h
    --> h : m < QB k t (j + 1) - QB k t j
    --> ⊢ … = Sy ((Node (pos (hh k t)) ⋯ (qn k t (QA k t j + m))).less ….w).f p + Sy (Node (pos (hh k t)) ⋯ (QB k t j + m)).f p
    · have e := e m h
      --> e : ∀ f < 7, nd (QB k t j + m) (f + 1) = nd (qn k t (QA k t j + m)) (f + 1)
      have z (g h : G6) (a : h.a = g.a ∧ h.b = g.b ∧ h.c = g.c ∧ h.x = g.x ∧ h.z = g.z ∧ h.X = g.X ∧ h.Z = g.Z) : Sy g.f p = Sy (g.less h.w).f p + Sy h.f p := by
        simp only [Sy, Sw, Mi, G6.f, G6.less, a]; ring
      apply z; simp only [Node, IG]
      rw [e 0 (by omega), e 1 (by omega), e 2 (by omega), e 3 (by omega), e 4 (by omega), e 5 (by omega), e 6 (by omega)]; simp
    --> h : ¬m < QB k t (j + 1) - QB k t j
    --> ⊢ … = Sy ((Node (pos (hh k t)) ⋯ (qn k t (QA k t j + m))).less 0).f p + 0
    · simp [G6.less]
  --> e : Sy (S6 (OF k t 6 0 - OF k t 0 0) fun i => Node (pos (hh k t)) ⋯ (OF k t 0 0 + i)) = fun p => ∑ c ∈ range (Qn k t), Sy (S6 (QA k t (c + 1) - QA k t c) (Qi k t c)) p + Sy (S6 (QB k t (Qn k t) - QB k t 0) fun i => Node (pos (hh k t)) ⋯ (QB k t 0 + i)) p
  rw [e]
  --> ⊢ (nr ip fun p => ∑ c ∈ range (Qn k t), Sy (S6 (QA k t (c + 1) - QA k t c) (Qi k t c)) p + Sy (S6 (QB k t (Qn k t) - QB k t 0) fun i => Node (pos (hh k t)) ⋯ (QB k t 0 + i)) p) ≤ heat2 k t
  refine (ipF.tri (Trial.rapid (by fp)) (Sy_t (by fp)).rapid).trans (add_le_add ((ipF.tris _ _ fun _ => Trial.rapid (by fp)).trans (sum_le_sum fun y _ => ?_)) (gram_le K _ _ _))
  --> y : ℕ;  x✝ : y ∈ range (Qn k t)
  --> ⊢ nr ip (Sy (S6 (QA k t (y + 1) - QA k t y) (Qi k t y))) ≤ qclus k t y
  rw [qclus_e]; /-> ⊢ nr ip (Sy (S6 (QA k t (y + 1) - QA k t y) (Qi k t y))) ≤ nr ip (S6 (QA k t (y + 1) - QA k t y) (Qi k t y)) -/ exact sqrt_le_sqrt (ipB.sy_le ipI ip0 (by fp))
lemma heatn_le (K : Kn.Facts) (H : N2.Facts) {k t} (hk : k < 3) (ht : t < nt k) : nr ip (Sy (Res k (tt k t))) ≤ heatn k t := by
  have o := H.2.1 k hk t ht
  --> o : ∀ y < 6, OF k t y (nc k y) = OF k t (y + 1) 0 ∧ ∀ i < nc k y, OF k t y i ≤ OF k t y (i + 1)
  have e : Res k (tt k t) = fun p => (∑ y ∈ range 6, ∑ i ∈ range (nc k y), Clu k t y i p) + S6 (OF k t 6 0 - OF k t 0 0) (fun i => Node _ (ppos (hh k t)) (OF k t 0 0 + i)) p := by
    ext p
    --> p : Space × Space  ⊢ Res k (tt k t) p = …
    have b (y) (hy : y < 6) := blocks (OF k t y) _ (o y hy).2 fun n => (Node _ (ppos (hh k t)) n).f p
    --> b : ∀ y < 6, OF k t y 0 ≤ OF k t y (nc k y) ∧ ∑ i ∈ range (nc k y), ∑ m ∈ range (OF k t y (i + 1) - OF k t y i), (Node (pos (hh k t)) ⋯ (OF k t y i + m)).f p = ∑ m ∈ range (OF k t y (nc k y) - OF k t y 0), (Node (pos (hh k t)) ⋯ (OF k t y 0 + m)).f p
    rw [S6, ← (blocks (OF k t · 0) 6 (fun y hy => (o y hy).1 ▸ (b y hy).1) fun n => (Node _ (ppos (hh k t)) n).f p).2, ← sum_add_distrib]
    --> ⊢ Res k (tt k t) p = ∑ x ∈ range 6, (∑ i ∈ range (nc k x), Clu k t x i p + ∑ m ∈ range (OF k t (x + 1) 0 - OF k t x 0), (Node (pos (hh k t)) ⋯ (OF k t x 0 + m)).f p)
    refine sum_congr rfl fun y hy => ?_
    --> y : ℕ;  hy : y ∈ range 6
    --> ⊢ ∑ i ∈ range (nc k y), ∑ m ∈ range (ni k y i), ((Item k y i m).heat (tt k t)).f p = ∑ i ∈ range (nc k y), Clu k t y i p + ∑ m ∈ range (OF k t (y + 1) 0 - OF k t y 0), (Node (pos (hh k t)) ⋯ (OF k t y 0 + m)).f p
    rw [← (o y (mem_range.1 hy)).1, ← (b y (mem_range.1 hy)).2, ← sum_add_distrib]
    --> ⊢ … = ∑ x ∈ range (nc k y), (Clu k t y x p + ∑ m ∈ range (OF k t y (x + 1) - OF k t y x), (Node (pos (hh k t)) ⋯ (OF k t y x + m)).f p)
    simp [Clu, S6, ap_sum (fun g : G6 => g.f p), G6.sc_f]
  --> e : Res k (tt k t) = fun p => ∑ y ∈ range 6, ∑ i ∈ range (nc k y), Clu k t y i p + S6 (OF k t 6 0 - OF k t 0 0) (fun i => Node (pos (hh k t)) ⋯ (OF k t 0 0 + i)) p
  rw [e, show ∀ f g : F6, Sy (fun p => f p + g p) = fun p => Sy f p + Sy g p by intros; ext; simp only [Sy, Sw, Mi]; /-> f✝ g✝ : Space × Space → ℝ;  x✝ : Space × Space  ⊢ 4⁻¹ * (f✝ x✝ + g✝ x✝ + (f✝ (x✝.2, x✝.1) + g✝ (x✝.2, x✝.1)) + (f✝ (mir x✝.1, mir x✝.2) + g✝ (mir x✝.1, mir x✝.2)) + (f✝ (mir x✝.2, mir x✝.1) + g✝ (mir x✝.2, mir x✝.1))) = 4⁻¹ * (f✝ x✝ + f✝ (x✝.2, x✝.1) + f✝ (mir x✝.1, mir x✝.2) + f✝ (mir x✝.2, mir x✝.1)) + 4⁻¹ * (g✝ x✝ + g✝ (x✝.2, x✝.1) + g✝ (mir x✝.1, mir x✝.2) + g✝ (mir x✝.2, mir x✝.1)) -/ ring]
  --> ⊢ (nr ip fun p => Sy (fun p => ∑ y ∈ range 6, ∑ i ∈ range (nc k y), Clu k t y i p) p + Sy (S6 (OF k t 6 0 - OF k t 0 0) fun i => Node (pos (hh k t)) ⋯ (OF k t 0 0 + i)) p) ≤ heatn k t
  refine (ipF.tri (Sy_t (by fp)).rapid (Sy_t (by fp)).rapid).trans (add_le_add ?_ (heat2_le K H hk ht))
  --> ⊢ nr ip (Sy fun p => …) ≤ ∑ y ∈ range 6, ∑ i ∈ range (nc k y), clus k t y i
  refine (sqrt_le_sqrt (ipB.sy_le ipI ip0 (by fp))).trans ((ipF.tris _ _ fun _ => Trial.rapid (by fp)).trans (sum_le_sum fun y _ => ?_))
  --> y : ℕ;  x✝ : y ∈ range 6
  --> ⊢ (nr ip fun p => ∑ i ∈ range (nc k y), Clu k t y i p) ≤ ∑ i ∈ range (nc k y), clus k t y i
  simp only [clus_e]; /-> ⊢ (nr ip fun p => ∑ i ∈ range (nc k y), Clu k t y i p) ≤ ∑ x ∈ range (nc k y), nr ip (Clu k t y x) -/ exact ipF.tris _ _ fun _ => (Clu_t _ _ _ _).rapid
lemma green (H : N2.Facts) {k} (hk : k < 3) (T) (h : 0 ≤ T) : 1 ≤ (T + Kk k) * ∑ t ∈ range (nt k), tw k t * exp (-(|tt k t| * T)) := by
  obtain ⟨a, b, c, d, e, f, g⟩ := H.1 k hk
  --> a : 0 < Kk k;  b : 0 < nt k;  c : tt k 0 = 0;  d : Tg 0 = 0;  e : 1 ≤ (Tg Tn + Kk k) * tw k 0
  --> f : ∀ t < nt k, 0 ≤ tw k t
  --> g : ∀ i < Tn, 1 ≤ (Tg i + Kk k) * ∑ t ∈ range (nt k), tw k t * rexp (-(|tt k t| * Tg (i + 1)))
  have p (T t) (h : t ∈ range (nt k)) := mul_nonneg (f t (mem_range.1 h)) (exp_pos (-(|tt k t| * T))).le
  --> p : ∀ (T : ℝ), ∀ t ∈ range (nt k), 0 ≤ tw k t * rexp (-(|tt k t| * T))
  obtain ⟨_|i, x, y, z⟩ := cell Tg (Tn+1) T
  --> x : 0 < Tn + 1 + 1;  y : 0 ≠ 0 → Tg (0 - 1) ≤ T;  z : 0 ≠ Tn + 1 → T < Tg 0
  · linarith [z (by omega)]
  --> i : ℕ;  x : i + 1 < Tn + 1 + 1;  y : i + 1 ≠ 0 → Tg (i + 1 - 1) ≤ T
  --> z : i + 1 ≠ Tn + 1 → T < Tg (i + 1)
  have y : Tg i ≤ T := y (by omega)
  by_cases q : i = Tn
  --> q : i = Tn
  · subst q; refine e.trans (mul_le_mul (by linarith) ?_ (f 0 b) (by linarith))
    --> x : Tn + 1 < Tn + 1 + 1;  y✝ : Tn + 1 ≠ 0 → Tg (Tn + 1 - 1) ≤ T
    --> z : Tn + 1 ≠ Tn + 1 → T < Tg (Tn + 1);  y : Tg Tn ≤ T
    --> ⊢ tw k 0 ≤ ∑ t ∈ range (nt k), tw k t * rexp (-(|tt k t| * T))
    simpa [c] using single_le_sum (p T) (mem_range.2 b)
  --> q : ¬i = Tn
  · refine (g i (by omega)).trans (mul_le_mul (by linarith) (sum_le_sum fun t ht => ?_) (sum_nonneg (p _)) (by linarith))
    --> t : ℕ;  ht : t ∈ range (nt k)
    --> ⊢ tw k t * rexp (-(|tt k t| * Tg (i + 1))) ≤ tw k t * rexp (-(|tt k t| * T))
    have := f t (mem_range.1 ht); have := (z (by omega)).le; /-> this✝ : 0 ≤ tw k t;  this : T ≤ Tg (i + 1) -/ gcongr
lemma resid_le (G : N1.Facts) (K : Kn.Facts) (H : N2.Facts) {k} (hk : k < 3) (f) (hf : Cl f) :
    |KK (Vt 0) (Ks k) (Kc k) f (Ph k) + C1 k * ip f (ts (Vf 2) (Vf (4+k))) + C2 k * ip f (ts (Vf (A2 k)) (Vf (B2 k))) - ip f (Sy (S6 (nc k 5) Zk))| ≤ resid k * √(AA (Kk k) f) := by
  have B := KKB (Vt_w 0) (Ks k) (Kc k)
  --> B : Bil (KK (Vt 0) (Ks k) (Kc k))
  have tv (a b) : Trial (ts (Vf a) (Vf b)) := (S3_t _ _).tensor (S3_t _ _)
  obtain ⟨F, A, fr⟩ := hf
  --> F : ℕ → Space × Space → ℝ;  A : Approximates F f;  fr : ∀ (n : ℕ), FR (F n)
  refine le_of_tendsto_of_tendsto' ((((B.lim1 A (Ph_t k)).add ((ipB.lim1 A (tv _ _)).const_mul _)).add ((ipB.lim1 A (tv _ _)).const_mul _)).sub (ipB.lim1 A (by fp))).abs
    (((kinB.lim A A).add ((ipB.lim A A).const_mul _)).sqrt.const_mul _) fun n => ?_
  --> n : ℕ
  --> ⊢ |KK (Vt 0) (Ks k) (Kc k) (F n) (Ph k) + C1 k * ip (F n) (ts (Vf 2) (Vf (4 + k))) + C2 k * ip (F n) (ts (Vf (A2 k)) (Vf (B2 k))) - ip (F n) (Sy (S6 (nc k 5) Zk))| ≤ resid k * √(kin (F n) (F n) + Kk k * ip (F n) (F n))
  have fr := fr n; generalize F n = g at *; clear A
  --> g : Space × Space → ℝ;  fr : FR g
  --> ⊢ |KK (Vt 0) (Ks k) (Kc k) g (Ph k) + C1 k * ip g (ts (Vf 2) (Vf (4 + k))) + C2 k * ip g (ts (Vf (A2 k)) (Vf (B2 k))) - ip g (Sy (S6 (nc k 5) Zk))| ≤ resid k * √(kin g g + Kk k * ip g g)
  have h := fr.test; have t := h.trial; have κ := (H.1 k hk).1
  --> h : Test g;  t : Trial g;  κ : 0 < Kk k
  have a := all_ecg (Sy_T h) (SwSy g) k κ (a := AA (Kk k) g) (add_le_add (kinB.sy_le kinI kin0 t) (mul_le_mul_of_nonneg_left (ipB.sy_le ipI ip0 t) κ.le))
  --> a : |Lf k (Sy g) - ip (Sy g) (Res k 0)| ≤ √(AA (Kk k) g) * ∑ i ∈ range (ne k), (√8 * ce k i + fde k i / √(Kk k))
  have s (a b) (ha : a < 9) (hb : b < 9) : ip (Sy g) (ts (Vf a) (Vf b)) = ip g (ts (Vf a) (Vf b)) := by
    have m : Mi (ts (Vf a) (Vf b)) = ts (Vf a) (Vf b) := by ext; /-> x✝ : Space × Space  ⊢ Mi (ts (Vf a) (Vf b)) x✝ = ts (Vf a) (Vf b) x✝ -/ simp only [Mi, ts, Vf_m G ha, Vf_m G hb]
    rw [ipF.comm, ipB.sy (tv a b) t, fr.Sw, ← ipI.2 _ (Mi g), m, MiMi, ipF.comm g]; /-> ⊢ 4⁻¹ * (ip (ts (Vf a) (Vf b)) g + ip (ts (Vf a) (Vf b)) g + ip (ts (Vf a) (Vf b)) g + ip (ts (Vf a) (Vf b)) g) = ip (ts (Vf a) (Vf b)) g -/ ring
  rw [Lf, s _ _ (by omega) (by omega), s _ _ (by unfold A2; split_ifs <;> omega) (by unfold B2; /-> a : |KK (Vt 0) (Ks k) (Kc k) (Sy g) (S6 (ne k) (Ec k)) + C1 k * ip g (ts (Vf 2) (Vf (4 + k))) + C2 k * ip (Sy g) (ts (Vf (A2 k)) (Vf (B2 k))) - ip (Sy g) (S6 (nc k 5) Zk) - ip (Sy g) (Res k 0)| ≤ …  ⊢ (if k = 0 then 2 else if k = 1 then 3 else 7) < 9 -/ split_ifs <;> omega),
    ← B.adj (KKI (Vt_m G (by omega)) _ _) t (by fp), ← ipB.adj ipI t (by fp), ← ipB.adj ipI t (by fp), ← Ph] at a
  --> a : |KK (Vt 0) (Ks k) (Kc k) g (Ph k) + C1 k * ip g (ts (Vf 2) (Vf (4 + k))) + C2 k * ip g (ts (Vf (A2 k)) (Vf (B2 k))) - ip g (Sy (S6 (nc k 5) Zk)) - ip g (Sy (Res k 0))| ≤ …
  have gs : GS fun t => Sy (Res k t) := by
    unfold Res; simp only [Sy_sum]; /-> ⊢ GS fun t p => ∑ x ∈ range 6, ∑ x_1 ∈ range (nc k x), ∑ i ∈ range (ni k x x_1), Sy ((Item k x x_1 i).heat t).f p -/ exact .sum _ _ fun _ => .sum _ _ fun _ => .sum _ _ fun _ => .sy _
  have b := (gs.bd h κ _ _ _ (green H hk)).trans (mul_le_mul_of_nonneg_left (sqrt_le_sqrt (sum_le_sum (g := fun t => tw k t * heatn k t^2) fun t ht =>
    mul_le_mul_of_nonneg_left (sqrt_le_iff.1 (heatn_le K H hk (mem_range.1 ht))).2 ((H.1 k hk).2.2.2.2.2.1 t (mem_range.1 ht)))) (sqrt_nonneg _))
  --> b : |ip g (Sy (Res k 0))| ≤ √(AA (Kk k) g) * √(∑ i ∈ range (nt k), tw k i * heatn k i ^ 2)
  rw [nt, sum_range_add] at b
  --> b : |ip g (Sy (Res k 0))| ≤ √(AA (Kk k) g) * √(∑ x ∈ range 5, tw k x * heatn k x ^ 2 + ∑ x ∈ range (nt5 k), tw k (5 + x) * heatn k (5 + x) ^ 2)
  rw [resid, ← AA]; /-> ⊢ … ≤ (∑ i ∈ range (ne k), (√8 * ce k i + fde k i / √(Kk k)) + √(∑ t ∈ range 5, tw k t * heatn k t ^ 2 + ∑ t ∈ range (nt5 k), tw k (5 + t) * heatn k (5 + t) ^ 2)) * √(AA (Kk k) g) -/ linarith [(abs_sub_abs_le_abs_sub _ _).trans a]
end MU
end
end

-- Module N3
def N3.Facts : Prop :=
  (∀ «i» : ℕ, «i» < (Numerics.«ne» (3 : ℕ)) → (∀ «j» : ℕ, «j» < («i» + (1 : ℕ)) → ((Numerics.«Pi» ((Numerics.«trn» «i») + «j»)) = «i»))) ∧
  (∀ «j» : ℕ, «j» < (7 : ℕ) → (((Numerics.«jof» «j» (0 : ℕ)) = (0 : ℕ)) ∧ (((Numerics.«jof» «j» (Numerics.«Jn» «j»)) = (Numerics.«jtot» «j»)) ∧ ((∀ «c» : ℕ, «c» < (Numerics.«Jn» «j») → ((Numerics.«jof» «j» «c») ≤ (Numerics.«jof» «j» («c» + (1 : ℕ))))) ∧ (∀ «q» : ℕ, «q» < (Numerics.«jtot» «j») → (((Numerics.«jperm» ((Numerics.«Jo» «j» (1 : ℕ)) + «q»)) < (Numerics.«jtot» «j»)) ∧ ((Numerics.«jinv» ((Numerics.«Jo» «j» (1 : ℕ)) + (Numerics.«jperm» ((Numerics.«Jo» «j» (1 : ℕ)) + «q»)))) = «q»))))))) ∧
  True
section
set_option maxHeartbeats 1000000
noncomputable section
namespace MU
open QM Real Finset Filter Topology
open Numerics
def Rp (i j s d : ℕ) : G3 := (if d = 0 then ((Ec 3 i).mul ((Ec 3 j).im s)).my else ((Ec 3 i).mul ((Ec 3 j).im s)).sw.my).sc (if j = i then 0.25 else 0.5)
def Apr (k u i m d : ℕ) : G3 := (((Ec k i).im d).mulx (Ve u m)).my.sc 0.5
lemma rpair_e (i j s d f) : rpair i j s d f = (Rp i j s d).fl f := by
  rw [Rp, ← fsc3, apply_ite (G3.fl · f)]; num [rpair]; rfl
lemma apair_e (k u i m d f) : apair k u i m d f = (Apr k u i m d).fl f := by
  rw [Apr, ← fsc3]; simp only [apair, eg_e, gl_e, fl3, fl6, nmulx_e]; /-> ⊢ fsc 0.5 (if f = 0 then (((Ec k i).im d).mulx (Ve u m)).w else if f = 1 then (((Ec k i).im d).mulx (Ve u m)).b + (((Ec k i).im d).mulx (Ve u m)).c else if f = 2 then (((Ec k i).im d).mulx (Ve u m)).X else (((Ec k i).im d).mulx (Ve u m)).Z) f = fsc 0.5 ((((Ec k i).im d).mulx (Ve u m)).my.fl f) f -/ rfl
def Src (j p : ℕ) := if j = 0 then Rp (Numerics.Pi (p/2/4)) (p/2/4 - trn (Numerics.Pi (p/2/4))) (p/2%4) (p%2) else Apr (jk j) (ju j) (p/2/vn (ju j)) (p/2%vn (ju j)) (p%2)
lemma src_e (j p f) : src j p f = (Src j p).fl f := by simp only [src, Src, rpair_e, apair_e, apply_ite (G3.fl · f)]
def Jnode (j m : ℕ) : G3 :=
  let n := Jo j 0 + m
  let p := Jp 0 n + 256 * Jp 1 n + 65536 * Jp 2 n
  ⟨Jw n, Numerics.pos (src j p 1), src j p 2, src j p 3, ppos _⟩
lemma jnode_e (j m f) : jnode j m f = (Jnode j m).fl f := rfl
def Jall (j : ℕ) := ap (nsrc j) (Src j) (ap (vn (10+j)) (fun m => (Ve (10+j) m).sc (-1)) (ap (Jm j) (Jnode j) fun m => (Jnode j m).sc (-1)))
lemma jall_e (j p f) : jall j p f = (Jall j p).fl f := by num [jall, Jall, ap, src_e, jnode_e, apply_ite (G3.fl · f)]
def JB (j : ℕ) : F3 → F3 → ℝ := if j = 0 then co else ip
lemma JF (j) : Form (JB j) := by unfold JB; split_ifs; /-> h✝ : j = 0  ⊢ Form co -/ exacts [coF, ipF]
lemma jker_e (j) (g h : G3) : jker j g.w g.s g.x g.z h.w h.s h.x h.z = JB j g.f h.f := by unfold jker JB; /-> ⊢ (if j = 0 then nco3 g.w g.s g.x g.z h.w h.s h.x h.z else nov3 g.w g.s g.x g.z h.w h.s h.x h.z) = (if j = 0 then co else ip) g.f h.f -/ split_ifs <;> num [G3.co, G3.ip]
lemma JM (j) (f g : F3) : JB j (fun x => f (mir x)) (fun x => g (mir x)) = JB j f g := by
  unfold JB; split_ifs
  --> h✝ : j = 0  ⊢ (co (fun x => f (mir x)) fun x => g (mir x)) = co f g
  · rw [co, ← imir6]; /-> ⊢ ∫ (p : Space × Space), WW (mir p.1, mir p.2) * ts (fun x => f (mir x)) (fun x => g (mir x)) (mir p.1, mir p.2) = co f g -/ simp only [co, WW, ts, ← map_sub, mir.norm_map, mir_mir]
  --> h✝ : ¬j = 0  ⊢ (ip (fun x => f (mir x)) fun x => g (mir x)) = ip f g
  · exact imir fun x => f x * g x
def s3 (f : F3) : F3 := fun x => 2⁻¹ * (f x + f (mir x))
lemma mr_r {f : F3} (h : Rapid f) : Rapid fun x => f (mir x) := h.comp (.isometry mir)
@[fun_prop] lemma s3_r {f} (h : Rapid f) : Rapid (s3 f) := (h.add (mr_r h)).const_mul _
lemma s3_le (j) {f} (h : Rapid f) : nr (JB j) (s3 f) ≤ nr (JB j) f := by
  unfold s3; rw [(JF j).nmul, abs_of_pos (by norm_num)]
  --> ⊢ (2⁻¹ * nr (JB j) fun x => f x + f (mir x)) ≤ nr (JB j) f
  have := (JF j).tri h (mr_r h); simp only [nr, JM] at *; /-> this : √(JB j (fun x => f x + f (mir x)) fun x => f x + f (mir x)) ≤ √(JB j f f) + √(JB j f f)  ⊢ 2⁻¹ * √(JB j (fun x => f x + f (mir x)) fun x => f x + f (mir x)) ≤ √(JB j f f) -/ linarith
lemma jerr_le (H : N3.Facts) {j} (hj : j < 7) : nr (JB j) (fun x => s3 (S3 (nsrc j) (Src j)) x - s3 (Vf (10+j)) x) ≤ jerr j := by
  obtain ⟨a, b, c, d⟩ := H.2.1 j hj
  --> a : jof j 0 = 0;  b : jof j (Jn j) = jtot j;  c : ∀ c < Jn j, jof j c ≤ jof j (c + 1)
  --> d : ∀ q < jtot j, jperm (Jo j 1 + q) < jtot j ∧ jinv (Jo j 1 + jperm (Jo j 1 + q)) = q
  have e (x) : S3 (nsrc j) (Src j) x = Vf (10+j) x + ∑ c ∈ range (Jn j), S3 (jof j (c+1) - jof j c) (fun m => Jall j (jperm (Jo j 1 + (jof j c + m)))) x := by
    have i : Set.InjOn (fun q => jperm (Jo j 1 + q)) (range (jtot j) : Finset ℕ) := fun p hp q hq e => by
      --> p : ℕ;  hp : p ∈ ↑(range (jtot j));  q : ℕ;  hq : q ∈ ↑(range (jtot j))
      --> e : (fun q => jperm (Jo j 1 + q)) p = (fun q => jperm (Jo j 1 + q)) q  ⊢ p = q
      rw [← (d p (mem_range.1 hp)).2, ← (d q (mem_range.1 hq)).2]; /-> ⊢ jinv (Jo j 1 + jperm (Jo j 1 + p)) = jinv (Jo j 1 + jperm (Jo j 1 + q)) -/ exact congrArg (fun z => jinv (Jo j 1 + z)) e
    have s := eq_of_subset_of_card_le (image_subset_iff.2 fun q hq => mem_range.2 (d q (mem_range.1 hq)).1) (card_image_of_injOn i).ge
    --> s : image (fun q => jperm (Jo j 1 + q)) (range (jtot j)) = range (jtot j)
    simp only [S3]; rw [(blocks (jof j) _ c fun q => (Jall j (jperm (Jo j 1 + q))).f x).2, a, b]
    --> ⊢ ∑ i ∈ range (nsrc j), (Src j i).f x = Vf (10 + j) x + ∑ m ∈ range (jtot j - 0), (Jall j (jperm (Jo j 1 + (0 + m)))).f x
    simp only [Nat.sub_zero, zero_add]; rw [← sum_image (f := fun q => (Jall j q).f x) i, s]
    --> ⊢ ∑ i ∈ range (nsrc j), (Src j i).f x = Vf (10 + j) x + ∑ x_1 ∈ range (jtot j), (Jall j x_1).f x
    simp [jtot, Jall, ap_sum (fun g : G3 => g.f x), G3.sc_f, Vf, S3]
  refine le_of_eq_of_le ?_ ((s3_le j (f := fun x => ∑ c ∈ range (Jn j), S3 (jof j (c+1) - jof j c) (fun m => Jall j (jperm (Jo j 1 + (jof j c + m)))) x) (by fp)).trans
    (((JF j).tris _ _ (by fp)).trans (sum_le_sum fun c _ => le_of_eq ?_)))
  --> ⊢ … = nr (JB j) (s3 fun x => ∑ c ∈ range (Jn j), S3 (jof j (c + 1) - jof j c) (fun m => Jall j (jperm (Jo j 1 + (jof j c + m)))) x)
  · congr 1; ext x; simp only [s3, e]; /-> x : Space  ⊢ (long) -/ ring
  --> c : ℕ;  x✝ : c ∈ range (Jn j)
  --> ⊢ nr (JB j) (S3 (jof j (c + 1) - jof j c) fun m => Jall j (jperm (Jo j 1 + (jof j c + m)))) = jclus j c
  · unfold nr S3; rw [(JF j).sums _ _ _ _ (by fp) (by fp), tria _ _ fun _ _ => (JF j).comm _ _]; /-> ⊢ √(∑ i ∈ range (jof j (c + 1) - jof j c), (JB j ((fun m => …) i).f ((fun m => Jall j (jperm (Jo j 1 + (jof j c + m)))) i).f + 2 * ∑ j_1 ∈ range i, JB j ((fun m => Jall j (jperm (Jo j 1 + (jof j c + m)))) i).f ((fun m => Jall j (jperm (Jo j 1 + (jof j c + m)))) j_1).f)) = jclus j c -/ num [jclus, jall_e, jker_e]
lemma jself_e (j) : jself j = JB j (s3 (Vf (10+j))) (s3 (Vf (10+j))) := by
  have m (g h : G3) : jker j g.w g.s g.x g.z h.w h.s (-h.x) h.z = JB j g.f h.mi.f := jker_e j g h.mi
  have e : jself j = (JB j (Vf (10+j)) (Vf (10+j)) + JB j (Vf (10+j)) fun x => Vf (10+j) (mir x))/2 := by
    unfold Vf S3; simp (disch := fp) only [← G3.mi_f, (JF j).sums]; /-> ⊢ jself j = (∑ i ∈ range (vn (10 + j)), ∑ j_1 ∈ range (vn (10 + j)), JB j (Ve (10 + j) i).f (Ve (10 + j) j_1).f + ∑ i ∈ range (vn (10 + j)), ∑ j_1 ∈ range (vn (10 + j)), JB j (Ve (10 + j) i).f (Ve (10 + j) j_1).mi.f) / 2 -/ num [jself, jker_e, m, sum_add_distrib]
  have r := Vf_r (10+j); have := mr_r r
  --> r : Rapid (Vf (10 + j));  this : Rapid fun x => Vf (10 + j) (mir x)
  rw [e]; unfold s3; lin (JF j); rw [JM, (JF j).comm (fun x => Vf _ (mir x))]; /-> ⊢ (JB j (Vf (10 + j)) (Vf (10 + j)) + JB j (Vf (10 + j)) fun x => Vf (10 + j) (mir x)) / 2 = 2⁻¹ * (2⁻¹ * (JB j (Vf (10 + j)) (Vf (10 + j)) + JB j (Vf (10 + j)) fun x => Vf (10 + j) (mir x)) + 2⁻¹ * ((JB j (Vf (10 + j)) fun x => Vf (10 + j) (mir x)) + JB j (Vf (10 + j)) (Vf (10 + j)))) -/ ring
lemma s3_ip (G : N1.Facts) {v} (hv : v < 9) (a) : ip (s3 (Vf a)) (Vf v) = Ov a v := by
  have := mr_r (Vf_r a); have e := imir fun x => Vf a x * Vf v x; simp only [Vf_m G hv] at e
  --> this : Rapid fun x => Vf a (mir x)
  --> e : ∫ (x : Space), Vf a (mir x) * Vf v x = ∫ (x : Space), Vf a x * Vf v x
  unfold s3; lin ipF; simp only [Ov_e, ip, e]; /-> ⊢ 2⁻¹ * ((∫ (x : Space), Vf a x * Vf v x) + ∫ (x : Space), Vf a x * Vf v x) = ∫ (x : Space), Vf a x * Vf v x -/ ring
lemma divmod (n m) (f : ℕ → ℕ → ℝ) : ∑ p ∈ range (n*m), f (p/m) (p%m) = ∑ i ∈ range n, ∑ j ∈ range m, f i j := by
  induction n with
  | zero => simp
  | succ n ih =>
    rw [add_one_mul, sum_range_add, ih, sum_range_succ]; congr 1; refine sum_congr rfl fun j h => ?_
    have h := mem_range.1 h
    rw [mul_comm, Nat.mul_add_div (by omega), Nat.mul_add_mod, Nat.div_eq_of_lt h, Nat.mod_eq_of_lt h, add_zero]
lemma mg_sum (s : Finset ℕ) (f : ℕ → F6) (h : ∀ i, Trial (f i)) (y) : mg (fun p => ∑ i ∈ s, f i p) y = ∑ i ∈ s, mg (f i) y :=
  integral_finsetSum _ fun i _ => (rsl (h i).rapid y).integrable
lemma mg_mul (c) (f : F6) (y) : mg (fun p => c * f p) y = c * mg f y := integral_const_mul _ _
lemma Sy_e (g : G6) : Sy g.f = fun p => 4⁻¹ * ∑ s ∈ range 4, (g.im s).f p := by ext; /-> x✝ : Space × Space  ⊢ Sy g.f x✝ = 4⁻¹ * ∑ s ∈ range 4, (g.im s).f x✝ -/ simp [Sy, sum_range_succ, G6.im, G6.sw_f, G6.mi_f]
lemma Ap_Ph (G : N1.Facts) {j} (h : j ≠ 0) : Ap (Ph (jk j)) (Vf (ju j)) = s3 (S3 (nsrc j) (Src j)) := by
  have u9 : ju j < 9 := by unfold ju; /-> ⊢ (if j < 4 then 2 else if j = 5 then 8 else 3) < 9 -/ split_ifs <;> omega
  have a (g : G6) (y) : Ap g.f (Vf (ju j)) y = ∑ m ∈ range (vn (ju j)), (g.mulx (Ve (ju j) m)).my.f y := by
    simp only [← G6.ap]; /-> ⊢ Ap g.f (Vf (ju j)) y = ∑ x ∈ range (vn (ju j)), Ap g.f (Ve (ju j) x).f y -/ exact ipF.sum (range (vn (ju j))) _ (fun m => (Ve (ju j) m).r) (rsl g.r y)
  have m (g : G6) (y) : Ap g.mi.f (Vf (ju j)) y = Ap g.f (Vf (ju j)) (mir y) := by
    simp only [Ap, mg, ← G6.mi_f, Mi]; rw [← imir]; /-> ⊢ ∫ (x : Space), Vf (ju j) (mir x) * g.f (mir (mir x), mir y) = ∫ (x : Space), Vf (ju j) x * g.f (x, mir y) -/ simp only [Vf_m G u9, mir_mir]
  have e (y) : S3 (nsrc j) (Src j) y = ∑ i ∈ range (Numerics.ne (jk j)), 0.5 * (Ap (Ec (jk j) i).f (Vf (ju j)) y + Ap (Ec (jk j) i).sw.f (Vf (ju j)) y) := by
    simp only [S3, nsrc, Src, h, if_false]
    --> ⊢ ∑ x ∈ range (ne (jk j) * vn (ju j) * 2), (Apr (jk j) (ju j) (x / 2 / vn (ju j)) (x / 2 % vn (ju j)) (x % 2)).f y = …
    rw [divmod _ 2 fun q d => (Apr (jk j) (ju j) (q/vn (ju j)) (q%vn (ju j)) d).f y, divmod _ _ fun i m => ∑ d ∈ range 2, (Apr (jk j) (ju j) i m d).f y]
    --> ⊢ ∑ i ∈ range (ne (jk j)), ∑ j_1 ∈ range (vn (ju j)), ∑ d ∈ range 2, (Apr (jk j) (ju j) i j_1 d).f y = …
    simp [sum_range_succ, Apr, G3.sc_f, G6.im, a, sum_add_distrib, mul_sum, mul_add]
  rw [Ph_e, Ap_sum _ _ (fun _ => (Sy_t (G6.t _)).rapid) (Vf_r _)]; ext y
  --> y : Space
  --> ⊢ ∑ i ∈ range (ne (jk j)), Ap (Sy (Ec (jk j) i).f) (Vf (ju j)) y = s3 (S3 (nsrc j) (Src j)) y
  rw [s3, e, e, ← sum_add_distrib, mul_sum]; congr! 1 with i
  --> i : ℕ;  a✝ : i ∈ range (ne (jk j))
  --> ⊢ … = 2⁻¹ * (0.5 * (Ap (Ec (jk j) i).f (Vf (ju j)) y + Ap (Ec (jk j) i).sw.f (Vf (ju j)) y) + 0.5 * (Ap (Ec (jk j) i).f (Vf (ju j)) (mir y) + Ap (Ec (jk j) i).sw.f (Vf (ju j)) (mir y)))
  rw [Sy_e, Ap_mul, Ap_sum _ _ (by fp) (Vf_r _)]; simp [sum_range_succ, G6.im, m]; /-> ⊢ 4⁻¹ * (Ap (Ec (jk j) i).f (Vf (ju j)) y + Ap (Ec (jk j) i).sw.f (Vf (ju j)) y + … + …) = 2⁻¹ * (0.5 * (Ap (Ec (jk j) i).f (Vf (ju j)) y + Ap (Ec (jk j) i).sw.f (Vf (ju j)) y) + 0.5 * (Ap (Ec (jk j) i).f (Vf (ju j)) (mir y) + Ap (Ec (jk j) i).sw.f (Vf (ju j)) (mir y))) -/ ring
lemma rho_Ph (H : N3.Facts) : rho (Ph 3) = s3 (S3 (nsrc 0) (Src 0)) := by
  have t (i) : trn (i+1) = trn i + (i+1) := by unfold trn; rw [show (i+1)*(i+1+1) = i*(i+1)+2*(i+1) by ring]; /-> ⊢ (i * (i + 1) + 2 * (i + 1)) / 2 = i * (i + 1) / 2 + (i + 1) -/ omega
  let R (i j y) := ∑ s ∈ range 4, ∑ d ∈ range 2, (Rp i j s d).f y
  have e (y) : S3 (nsrc 0) (Src 0) y = ∑ i ∈ range (Numerics.ne 3), ∑ j ∈ range (i+1), R i j y := by
    simp only [S3, nsrc, Src, if_true]
    --> ⊢ ∑ x ∈ range (trn (ne 3) * 4 * 2), (Rp (Pi (x / 2 / 4)) (x / 2 / 4 - trn (Pi (x / 2 / 4))) (x / 2 % 4) (x % 2)).f y = …
    rw [divmod _ 2 fun q d => (Rp (Numerics.Pi (q/4)) (q/4 - trn (Numerics.Pi (q/4))) (q%4) d).f y,
      divmod _ 4 fun q s => ∑ d ∈ range 2, (Rp (Numerics.Pi q) (q - trn (Numerics.Pi q)) s d).f y]
    --> ⊢ ∑ i ∈ range (trn (ne 3)), ∑ j ∈ range 4, ∑ d ∈ range 2, (Rp (Pi i) (i - trn (Pi i)) j d).f y = …
    have := (blocks trn (Numerics.ne 3) (by simp [t]) fun q => R (Numerics.Pi q) (q - trn (Numerics.Pi q)) y).2
    --> this : ∑ i ∈ range (ne 3), ∑ m ∈ range (trn (i + 1) - trn i), R (Pi (trn i + m)) (trn i + m - trn (Pi (trn i + m))) y = ∑ m ∈ range (trn (ne 3) - trn 0), R (Pi (trn 0 + m)) (trn 0 + m - trn (Pi (trn 0 + m))) y
    simp only [show trn 0 = 0 from rfl, Nat.sub_zero, zero_add, t, Nat.add_sub_cancel_left] at this
    --> this : ∑ x ∈ range (ne 3), ∑ x_1 ∈ range (x + 1), R (Pi (trn x + x_1)) (trn x + x_1 - trn (Pi (trn x + x_1))) y = ∑ x ∈ range (trn (ne 3)), R (Pi x) (x - trn (Pi x)) y
    refine this.symm.trans (sum_congr rfl fun i hi => sum_congr rfl fun j hj => ?_)
    --> i : ℕ;  hi : i ∈ range (ne 3);  j : ℕ;  hj : j ∈ range (i + 1)
    --> ⊢ R (Pi (trn i + j)) (trn i + j - trn (Pi (trn i + j))) y = R i j y
    rw [H.1 i (mem_range.1 hi) j (mem_range.1 hj), Nat.add_sub_cancel_left]
  ext y
  --> y : Space  ⊢ rho (Ph 3) y = s3 (S3 (nsrc 0) (Src 0)) y
  have k (i j) : R i j y + R i j (mir y) = (if j = i then 4 else 8) * ip (fun x => Sy (Ec 3 i).f (x, y)) (fun x => Sy (Ec 3 j).f (x, y)) := by
    have p (g h : G6) : (fun p => Sy g.f p * Sy h.f p) = fun p => 4⁻¹ * ∑ s ∈ range 4, Sy (g.mul (h.im s)).f p := by
      ext; simp [sum_range_succ, G6.im, Sy, ← G6.sw_f, ← G6.mi_f, Sw, Mi, G6.mul_f]; ring
    have m (g : G6) : mg (Sy g.f) y = 4⁻¹ * (g.my.f y + g.sw.my.f y + g.my.f (mir y) + g.sw.my.f (mir y)) := by
      rw [Sy_e, mg_mul, mg_sum _ _ (by fp)]; simp only [G6.mg, ← G3.mi_f, sum_range_succ, sum_range_zero, zero_add]; /-> ⊢ 4⁻¹ * ((g.im 0).my.f y + (g.im 1).my.f y + (g.im 2).my.f y + (g.im 3).my.f y) = 4⁻¹ * (g.my.f y + g.sw.my.f y + g.my.mi.f y + g.sw.my.mi.f y) -/ rfl
    change _ = _ * mg (fun p => Sy (Ec 3 i).f p * Sy (Ec 3 j).f p) y
    --> ⊢ R i j y + R i j (mir y) = (if j = i then 4 else 8) * mg (fun p => Sy (Ec 3 i).f p * Sy (Ec 3 j).f p) y
    rw [p, mg_mul, mg_sum _ _ (by fp)]; simp only [R, m, ← sum_add_distrib, mul_sum]; congr! 1
    --> a✝ : x✝ ∈ range 4
    --> ⊢ ∑ x ∈ range 2, ((Rp i j x✝ x).f y + (Rp i j x✝ x).f (mir y)) = (if j = i then 4 else 8) * (4⁻¹ * (4⁻¹ * (((Ec 3 i).mul ((Ec 3 j).im x✝)).my.f y + ((Ec 3 i).mul ((Ec 3 j).im x✝)).sw.my.f y + ((Ec 3 i).mul ((Ec 3 j).im x✝)).my.f (mir y) + ((Ec 3 i).mul ((Ec 3 j).im x✝)).sw.my.f (mir y))))
    simp only [sum_range_succ, sum_range_zero, Rp, G3.sc_f, if_true, one_ne_zero, if_false]; split_ifs <;> ring
  have r (i) := rsl (Sy_t (Ec 3 i).t).rapid y
  --> r : ∀ (i : ℕ), Rapid fun x => Sy (Ec 3 i).f (x, y)
  change 2 * ip (fun x => Ph 3 (x, y)) (fun x => Ph 3 (x, y)) = _
  --> ⊢ (2 * ip (fun x => Ph 3 (x, y)) fun x => Ph 3 (x, y)) = s3 (S3 (nsrc 0) (Src 0)) y
  simp only [Ph_e, s3, e, ← sum_add_distrib, k]
  --> ⊢ (2 * ip (fun x => ∑ i ∈ range (ne 3), Sy (Ec 3 i).f (x, y)) fun x => ∑ i ∈ range (ne 3), Sy (Ec 3 i).f (x, y)) = 2⁻¹ * ∑ x ∈ range (ne 3), ∑ x_1 ∈ range (x + 1), (if x_1 = x then 4 else 8) * ip (fun x_2 => Sy (Ec 3 x).f (x_2, y)) fun x => Sy (Ec 3 x_1).f (x, y)
  rw [ipF.sums _ _ _ _ r r, tria _ _ fun _ _ => ipF.comm _ _, mul_sum, mul_sum]; congr! 1 with i
  --> i : ℕ;  a✝ : i ∈ range (ne 3)
  --> ⊢ 2 * ((ip (fun x => Sy (Ec 3 i).f (x, y)) fun x => Sy (Ec 3 i).f (x, y)) + 2 * ∑ j ∈ range i, ip (fun x => Sy (Ec 3 i).f (x, y)) fun x => Sy (Ec 3 j).f (x, y)) = 2⁻¹ * ∑ x ∈ range (i + 1), (if x = i then 4 else 8) * ip (fun x => Sy (Ec 3 i).f (x, y)) fun x_1 => Sy (Ec 3 x).f (x_1, y)
  rw [sum_range_succ, if_pos rfl]; symm
  --> ⊢ 2⁻¹ * ((∑ x ∈ range i, …) + 4 * ip (fun x => Sy (Ec 3 i).f (x, y)) fun x => Sy (Ec 3 i).f (x, y)) = 2 * ((ip (fun x => Sy (Ec 3 i).f (x, y)) fun x => Sy (Ec 3 i).f (x, y)) + 2 * ∑ j ∈ range i, ip (fun x => Sy (Ec 3 i).f (x, y)) fun x => Sy (Ec 3 j).f (x, y))
  rw [sum_congr rfl fun j hj => by rw [if_neg (mem_range.1 hj).ne], ← mul_sum]; /-> ⊢ 2⁻¹ * ((8 * ∑ i_1 ∈ range i, ip (fun x => Sy (Ec 3 i).f (x, y)) fun x => Sy (Ec 3 i_1).f (x, y)) + …) = … -/ ring
lemma jfit_le (G : N1.Facts) (H : N3.Facts) (j v) (h : j ≠ 0) (hj : j < 7) (hv : v < 9) :
    nr ip (fun x => Ap (Ph (jk j)) (Vf (ju j)) x - Vf v x) ≤ jfit j v := by
  have a := jerr_le H hj; rw [JB, if_neg h, ← Ap_Ph G h] at a
  --> a : (nr ip fun x => Ap (Ph (jk j)) (Vf (ju j)) x - s3 (Vf (10 + j)) x) ≤ jerr j
  have := ipF.tri (f := fun x => Ap (Ph (jk j)) (Vf (ju j)) x - s3 (Vf (10+j)) x) (g := fun x => s3 (Vf (10+j)) x - Vf v x) (by fp) (by fp)
  --> this : (nr ip fun x => Ap (Ph (jk j)) (Vf (ju j)) x - s3 (Vf (10 + j)) x + (s3 (Vf (10 + j)) x - Vf v x)) ≤ (nr ip fun x => Ap (Ph (jk j)) (Vf (ju j)) x - s3 (Vf (10 + j)) x) + nr ip fun x => s3 (Vf (10 + j)) x - Vf v x
  simp only [sub_add_sub_cancel] at this
  --> this : (nr ip fun x => Ap (Ph (jk j)) (Vf (ju j)) x - Vf v x) ≤ …
  refine this.trans (add_le_add a ?_)
  --> ⊢ (nr ip fun x => s3 (Vf (10 + j)) x - Vf v x) ≤ √(jself j - 2 * Ov (10 + j) v + Ov v v)
  rw [nr, ipF.sub2 (by fp) (by fp), s3_ip G hv, jself_e, JB, if_neg h, Ov_e v v]
lemma rho_le (G : N1.Facts) (H : N3.Facts) {n} (h : 0 ≤ n) :
    nr co (fun x => n * rho (Ph 3) x - Ch 1 x) ≤ n * jerr 0 + √(n^2 * jself 0 - 2*n*Ov 10 1 + Dv 1) := by
  have a := jerr_le H (j := 0) (by omega); rw [JB, if_pos rfl, ← rho_Ph H] at a
  --> a : (nr co fun x => rho (Ph 3) x - s3 (Vf (10 + 0)) x) ≤ jerr 0
  have := coF.tri (f := fun x => n * (rho (Ph 3) x - s3 (Vf 10) x)) (g := fun x => n * s3 (Vf 10) x - Ch 1 x) (by fp) (by fp)
  --> this : (nr co fun x => n * (rho (Ph 3) x - s3 (Vf 10) x) + (n * s3 (Vf 10) x - Ch 1 x)) ≤ (nr co fun x => n * (rho (Ph 3) x - s3 (Vf 10) x)) + nr co fun x => n * s3 (Vf 10) x - Ch 1 x
  rw [coF.nmul, abs_of_nonneg h] at this; simp only [mul_sub, sub_add_sub_cancel] at this
  --> this : (nr co fun x => n * rho (Ph 3) x - Ch 1 x) ≤ (n * nr co fun x => rho (Ph 3) x - s3 (Vf 10) x) + …
  refine this.trans (add_le_add (mul_le_mul_of_nonneg_left a h) (sqrt_le_sqrt (le_of_eq ?_)))
  --> ⊢ (co (fun x => n * s3 (Vf 10) x - Ch 1 x) fun x => n * s3 (Vf 10) x - Ch 1 x) = n ^ 2 * jself 0 - 2 * n * Ov 10 1 + Dv 1
  rw [coF.sub2 (by fp) (by fp), coF.mul, coF.mul, coF.mul', co_Ch (by fp), s3_ip G (by omega), jself_e, JB, if_pos rfl, Dv_e]; /-> ⊢ n * (n * co (s3 (Vf 10)) (s3 (Vf 10))) - 2 * (n * Ov 10 1) + co (Ch 1) (Ch 1) = n ^ 2 * co (s3 (Vf (10 + 0))) (s3 (Vf (10 + 0))) - 2 * n * Ov 10 1 + co (Ch 1) (Ch 1) -/ ring
end MU
end
end

-- Module N4
def N4.Facts : Prop :=
  (∀ «n» : ℕ, «n» < (3 : ℕ) → ((0 : ℝ) < (Numerics.«hy» «n»))) ∧
  (∀ «i» : ℕ, «i» < ((Numerics.«ng» (0 : ℕ)) + (1 : ℕ)) → (∀ «j» : ℕ, «j» < ((Numerics.«ng» (1 : ℕ)) + (1 : ℕ)) → (∀ «k» : ℕ, «k» < ((Numerics.«ng» (2 : ℕ)) + (1 : ℕ)) → ((0 : ℝ) ≤ (((Numerics.«pk0») + (∑ «m» ∈ … (the rest restates the numerics in Lean)
section
set_option maxHeartbeats 1000000
noncomputable section
namespace MU
open QM Real Finset Filter Topology
open Numerics
def Zq (m : ℕ) := ((Ve 9 m).mul (Ve 9 m)).sc ((1 - 3/2*Numerics.pos (zt m)/(Ve 9 m).s)/2)
def Wl := ap (vn 0) (Ve 0) (ap (vn 9) Zq fun m => (Zq m).mi)
lemma wl_e (m f) : wl m f = (Wl m).fl f := by num [wl, zq, Wl, ap, Zq, apply_ite (G3.fl · f)]
lemma ntop_e (g : G3) : ntop g.w g.s = g.top := rfl
def In (d i : ℕ) (x : ℝ) := (i ≠ 0 → grid d (i-1) ≤ x) ∧ (i ≠ ng d → x < grid d i)
lemma In.lo {d i x} (h : In d i x) (c) : dlo d i c^2 ≤ (x-c)^2 := by
  rw [← sq_abs (x-c)]; refine pow_le_pow_left₀ (le_max_left _ _) (max_le (abs_nonneg _) (max_le ?_ ?_)) 2 <;> split_ifs with a
  --> a : i = 0  ⊢ 0 ≤ |x - c|
  exacts [abs_nonneg _, by linarith [h.1 a, le_abs_self (x-c)], abs_nonneg _, by linarith [h.2 a, neg_abs_le (x-c)]]
lemma In.ef {d i x} (h : In d i x) (g : G3) (c) : 0 ≤ efac d i g.w g.s c ∧
    (g.w < 0 → exp (-((x-c)^2/g.s)) ≤ efac d i g.w g.s c) ∧ (¬g.w < 0 → efac d i g.w g.s c ≤ exp (-((x-c)^2/g.s))) := by
  have k {a b : ℝ} (h : a ≤ b) : exp (-(b/g.s)) ≤ exp (-(a/g.s)) := by have := g.hs; /-> this : 0 < g.s -/ gcongr
  unfold efac; refine ⟨by split_ifs <;> positivity, fun w => ?_, fun w => ?_⟩
  --> w : g.w < 0
  --> ⊢ rexp (-((x - c) ^ 2 / g.s)) ≤ if g.w < 0 then rexp (-(dlo d i c ^ 2 / g.s)) else if i = 0 ∨ i = ng d then 0 else rexp (-(max (grid d i - c) (c - grid d (i - 1)) ^ 2 / g.s))
  · rw [if_pos w]; /-> ⊢ rexp (-((x - c) ^ 2 / g.s)) ≤ rexp (-(dlo d i c ^ 2 / g.s)) -/ exact k (h.lo c)
  --> w : ¬g.w < 0
  --> ⊢ (if g.w < 0 then rexp (-(dlo d i c ^ 2 / g.s)) else if i = 0 ∨ i = ng d then 0 else rexp (-(max (grid d i - c) (c - grid d (i - 1)) ^ 2 / g.s))) ≤ rexp (-((x - c) ^ 2 / g.s))
  · rw [if_neg w]; split_ifs with a; /-> a : i = 0 ∨ i = ng d  ⊢ 0 ≤ rexp (-((x - c) ^ 2 / g.s)) -/ positivity
    --> a : ¬(i = 0 ∨ i = ng d)
    --> ⊢ rexp (-(max (grid d i - c) (c - grid d (i - 1)) ^ 2 / g.s)) ≤ rexp (-((x - c) ^ 2 / g.s))
    rw [not_or] at a; /-> a : ¬i = 0 ∧ ¬i = ng d -/ exact k (sq_le_sq' (by linarith [h.1 a.1, le_max_right (grid d i - c) (c - grid d (i-1))]) (le_max_of_le_left (by linarith [h.2 a.2])))
lemma nlow_le {n} (e : 0 < hy n) {a r : ℝ} (h : a ≤ r) (r0 : 0 < r) : nlow n a ≤ hy n * (1/r^2) - cq n * r⁻¹ := by
  have q := cq0 n; unfold nlow; extract_lets R
  --> q : 0 < cq n;  R : ℝ  ⊢ hy n / R ^ 2 - cq n / R ≤ hy n * (1 / r ^ 2) - cq n * r⁻¹
  have R0 : 0 < R := lt_max_of_lt_right (by positivity)
  have k : 0 ≤ (r-R)*(cq n*R-2*hy n) := by
    rcases le_total a (2*hy n/cq n) with c | c
    --> c : a ≤ 2 * hy n / cq n
    · simp only [R, max_eq_right c, mul_div_cancel₀ _ q.ne', sub_self, mul_zero, le_refl]
    --> c : 2 * hy n / cq n ≤ a
    · simp only [R, max_eq_left c]; rw [div_le_iff₀ q] at c; /-> c : 2 * hy n ≤ a * cq n  ⊢ 0 ≤ (r - a) * (cq n * a - 2 * hy n) -/ exact mul_nonneg (by linarith) (by linarith)
  clear_value R; field_simp; /-> ⊢ (hy n - R * cq n) * r ^ 2 ≤ R ^ 2 * (hy n - cq n * r) -/ linarith [mul_nonneg k r0.le, mul_nonneg e.le (sq_nonneg (r-R))]
lemma boxes (H : N4.Facts) (x : Space) (h : ∀ n, x ≠ pt (cx n) (cz n)) : 0 ≤ pk0 + S3 nw Wl x + ∑ n ∈ range 3, (hy n * (1/‖x - pt (cx n) (cz n)‖^2) - cq n * ‖x - pt (cx n) (cz n)‖⁻¹) := by
  obtain ⟨i, i1, (a : In 0 i _)⟩ := cell (grid 0) (ng 0) (x 0)
  --> i : ℕ;  i1 : i < ng 0 + 1;  a : In 0 i (x.ofLp 0)
  obtain ⟨j, j1, (b : In 1 j _)⟩ := cell (grid 1) (ng 1) (x 1)
  --> j : ℕ;  j1 : j < ng 1 + 1;  b : In 1 j (x.ofLp 1)
  obtain ⟨k, k1, (c : In 2 k _)⟩ := cell (grid 2) (ng 2) (x 2)
  --> k : ℕ;  k1 : k < ng 2 + 1;  c : In 2 k (x.ofLp 2)
  refine (H.2.1 i i1 j j1 k k1).trans (add_le_add (add_le_add le_rfl (sum_le_sum fun m _ => ?_)) (sum_le_sum fun n hn =>
    nlow_le (H.1 n (mem_range.1 hn)) (sqrt_le_iff.2 ⟨norm_nonneg _, ?_⟩) (norm_pos_iff.2 (sub_ne_zero.2 (h n)))))
  --> m : ℕ;  x✝ : m ∈ range nw  ⊢ exy i j m * ez k m ≤ (Wl m).f x
  · num [exy, ez, wl_e, ntop_e]; generalize Wl m = g
    --> g : G3  ⊢ g.top * (efac 0 i g.w g.s g.x * efac 1 j g.w g.s 0) * efac 2 k g.w g.s g.z ≤ g.f x
    obtain ⟨a0, a1, a2⟩ := a.ef g g.x; obtain ⟨b0, b1, b2⟩ := b.ef g 0; obtain ⟨c0, c1, c2⟩ := c.ef g g.z
    --> a0 : 0 ≤ efac 0 i g.w g.s g.x
    --> a1 : g.w < 0 → rexp (-((x.ofLp 0 - g.x) ^ 2 / g.s)) ≤ efac 0 i g.w g.s g.x
    --> a2 : ¬g.w < 0 → efac 0 i g.w g.s g.x ≤ rexp (-((x.ofLp 0 - g.x) ^ 2 / g.s))
    --> b0 : 0 ≤ efac 1 j g.w g.s 0;  b1 : g.w < 0 → rexp (-((x.ofLp 1 - 0) ^ 2 / g.s)) ≤ efac 1 j g.w g.s 0
    --> b2 : ¬g.w < 0 → efac 1 j g.w g.s 0 ≤ rexp (-((x.ofLp 1 - 0) ^ 2 / g.s))
    --> c0 : 0 ≤ efac 2 k g.w g.s g.z
    --> c1 : g.w < 0 → rexp (-((x.ofLp 2 - g.z) ^ 2 / g.s)) ≤ efac 2 k g.w g.s g.z
    --> c2 : ¬g.w < 0 → efac 2 k g.w g.s g.z ≤ rexp (-((x.ofLp 2 - g.z) ^ 2 / g.s))
    have p := (ga_pos (mul_pos pi_pos g.hs) 0).le
    --> p : 0 ≤ ga (π * g.s) 0
    rw [mul_assoc, show g.f x = g.top * (exp (-((x 0-g.x)^2/g.s)) * exp (-((x 1-0)^2/g.s)) * exp (-((x 2-g.z)^2/g.s))) by
      simp only [g.fe, ← exp_add]; congr 2; crd; /-> ⊢ -g.s⁻¹ * ((x.ofLp 0 - g.x) ^ 2 + (x.ofLp 1 - 0) ^ 2 + (x.ofLp 2 - g.z) ^ 2) = -((x.ofLp 0 - g.x) ^ 2 / g.s) + -((x.ofLp 1 - 0) ^ 2 / g.s) + -((x.ofLp 2 - g.z) ^ 2 / g.s) -/ ring]
    --> ⊢ g.top * (efac 0 i g.w g.s g.x * efac 1 j g.w g.s 0 * efac 2 k g.w g.s g.z) ≤ g.top * (rexp (-((x.ofLp 0 - g.x) ^ 2 / g.s)) * rexp (-((x.ofLp 1 - 0) ^ 2 / g.s)) * rexp (-((x.ofLp 2 - g.z) ^ 2 / g.s)))
    by_cases w : g.w < 0
    --> w : g.w < 0
    · exact mul_le_mul_of_nonpos_left (by gcongr <;> tauto) (mul_nonpos_of_nonpos_of_nonneg w.le p)
    --> w : ¬g.w < 0
    · exact mul_le_mul_of_nonneg_left (by gcongr <;> tauto) (mul_nonneg (not_lt.1 w) p)
  --> n : ℕ;  hn : n ∈ range 3
  --> ⊢ dlo 0 i (cx n) ^ 2 + dlo 1 j 0 ^ 2 + dlo 2 k (cz n) ^ 2 ≤ ‖x - pt (cx n) (cz n)‖ ^ 2
  · crd; /-> ⊢ … ≤ (x.ofLp 0 - cx n) ^ 2 + (x.ofLp 1 - 0) ^ 2 + (x.ofLp 2 - cz n) ^ 2 -/ exact add_le_add (add_le_add (a.lo _) (b.lo _)) (c.lo _)
lemma crude (H : N4.Facts) {f} (h : Test f) : 0 ≤ kloss * (∫ x, gradSq f x) + 2 * (∫ x, Vt 0 x * f x^2) + 2 * pk0 * ip f f + 2 * ip (ts f f) (Sy (S6 (vn 9) Zk)) := by
  have r : Rapid fun x => f x^2 := by fp
  have i (V : F3) (h : Weight V) : Has (fun x => V x * f x^2) (∫ x, V x * f x^2) := ⟨(h.mul_rapid r).integrable, rfl⟩
  have A := ((((i _ (.const 1)).mul pk0).add (i _ (Vt_w 0))).add (Has.sum (range (vn 9)) fun m => (i _ (Zq m).r.weight).add (i _ (Zq m).mi.r.weight))).add
    (Has.sum (range 3) fun n => (i (fun x => 1/‖x - pt (cx n) (cz n)‖^2) (by fp)).mul (hy n))
  have B := (integral_nonneg_of_ae (by
    --> ⊢ 0 ≤ᵐ[volume] fun x => pk0 * (1 * f x ^ 2) + Vt 0 x * f x ^ 2 + ∑ i ∈ range (vn 9), ((Zq i).f x * f x ^ 2 + (Zq i).mi.f x * f x ^ 2) + ∑ i ∈ range 3, hy i * (1 / ‖x - pt (cx i) (cz i)‖ ^ 2 * f x ^ 2)
    filter_upwards [ae_all_iff.2 fun n => volume.ae_ne (pt (cx n) (cz n))] with x hx
    --> x : Space;  hx : ∀ (i : ℕ), x ≠ pt (cx i) (cz i)
    --> ⊢ 0 x ≤ pk0 * (1 * f x ^ 2) + Vt 0 x * f x ^ 2 + ∑ i ∈ range (vn 9), ((Zq i).f x * f x ^ 2 + (Zq i).mi.f x * f x ^ 2) + ∑ i ∈ range 3, hy i * (1 / ‖x - pt (cx i) (cz i)‖ ^ 2 * f x ^ 2)
    refine (mul_nonneg (boxes H x hx) (sq_nonneg (f x))).trans_eq ?_
    --> ⊢ (pk0 + S3 nw Wl x + ∑ n ∈ range 3, (hy n * (1 / ‖x - pt (cx n) (cz n)‖ ^ 2) - cq n * ‖x - pt (cx n) (cz n)‖⁻¹)) * f x ^ 2 = …
    simp only [S3, nw, Wl, ap_sum (fun g : G3 => g.f x), Vt, Vf, Vn_e, sum_add_distrib, sum_sub_distrib, ← mul_assoc, ← sum_mul]; ring)).trans_eq A.2
  --> B : 0 ≤ ((pk0 * ∫ (x : Space), 1 * f x ^ 2) + ∫ (x : Space), Vt 0 x * f x ^ 2) + ∑ i ∈ range (vn 9), ((∫ (x : Space), (Zq i).f x * f x ^ 2) + ∫ (x : Space), (Zq i).mi.f x * f x ^ 2) + ∑ i ∈ range 3, hy i * ∫ (x : Space), 1 / ‖x - pt (cx i) (cz i)‖ ^ 2 * f x ^ 2
  have C := sum_le_sum (s := range 3) fun n hn => mul_le_mul_of_nonneg_left (hardy h (pt (cx n) (cz n))) (H.1 n (mem_range.1 hn)).le
  --> C : ∑ i ∈ range 3, hy i * ∫ (x : Space), 1 / ‖x - pt (cx i) (cz i)‖ ^ 2 * f x ^ 2 ≤ ∑ i ∈ range 3, hy i * (4 * ∫ (x : Space), gradSq f x)
  have D (m) : (∫ x, (Zq m).f x * f x^2) + ∫ x, (Zq m).mi.f x * f x^2 ≤ ip (ts f f) (Sy (Zk m).f) + Numerics.pos (zt m)/4*(Ve 9 m).top^2 * ∫ x, gradSq f x := by
    have a := zk_le (Ve 9 m) _ (ppos (zt m)) h; have b := zk_le (Ve 9 m).mi _ (ppos (zt m)) h
    --> a : (1 - 3 / 2 * pos (zt m) / (Ve 9 m).s) * ∫ (x : Space), ((Ve 9 m).mul (Ve 9 m)).f x * f x ^ 2 ≤ ip (ts f f) (zk (Ve 9 m) (Ve 9 m) (pos (zt m)) ⋯).f + pos (zt m) / 4 * (Ve 9 m).top ^ 2 * ∫ (x : Space), gradSq f x
    --> b : (1 - 3 / 2 * pos (zt m) / (Ve 9 m).mi.s) * ∫ (x : Space), ((Ve 9 m).mi.mul (Ve 9 m).mi).f x * f x ^ 2 ≤ ip (ts f f) (zk (Ve 9 m).mi (Ve 9 m).mi (pos (zt m)) ⋯).f + pos (zt m) / 4 * (Ve 9 m).mi.top ^ 2 * ∫ (x : Space), gradSq f x
    rw [ip_Sy h (G6.t _), show Mi (Zk m).f = (zk (Ve 9 m).mi (Ve 9 m).mi _ (ppos (zt m))).f by
      ext; /-> x✝ : Space × Space  ⊢ Mi (Zk m).f x✝ = (zk (Ve 9 m).mi (Ve 9 m).mi (pos (zt m)) ⋯).f x✝ -/ simp only [Zk, zk_f, Mi, ts, G3.mi_f, N3, ← map_sub, mir.norm_map]]
    --> ⊢ … ≤ (ip (ts f f) (Zk m).f + ip (ts f f) (zk (Ve 9 m).mi (Ve 9 m).mi (pos (zt m)) ⋯).f) / 2 + …
    rw [show (Ve 9 m).mi.s = (Ve 9 m).s from rfl, show (Ve 9 m).mi.top = (Ve 9 m).top from rfl] at b
    --> b : (1 - 3 / 2 * pos (zt m) / (Ve 9 m).s) * … ≤ … + pos (zt m) / 4 * (Ve 9 m).top ^ 2 * ∫ (x : Space), gradSq f x
    simp only [G3.mi_f, Zq, G3.sc_f, G3.mul_f, mul_assoc, integral_const_mul, Zk] at a b ⊢; linarith
  have D := sum_le_sum (s := range (vn 9)) fun m _ => D m
  --> D : ∑ i ∈ range (vn 9), ((∫ (x : Space), (Zq i).f x * f x ^ 2) + ∫ (x : Space), (Zq i).mi.f x * f x ^ 2) ≤ ∑ i ∈ range (vn 9), (ip (ts f f) (Sy (Zk i).f) + pos (zt i) / 4 * (Ve 9 i).top ^ 2 * ∫ (x : Space), gradSq f x)
  unfold S6; rw [Sy_sum, ipB.sum' _ _ (by fp) (ts_t h h).trial, show ip f f = ∫ x, 1 * f x^2 by simp [ip, sq]]; num [kloss, ntop_e]
  --> ⊢ 0 ≤ ((((8 * ∑ n ∈ range 3, hy n + 2 * ∑ x ∈ range (vn 9), pos (zt x) / 4 * (Ve 9 x).top ^ 2) * ∫ (x : Space), gradSq f x) + 2 * ∫ (x : Space), Vt 0 x * f x ^ 2) + 2 * pk0 * ∫ (x : Space), 1 * f x ^ 2) + 2 * ∑ i ∈ range (vn 9), ip (ts f f) (Sy (Zk i).f)
  simp only [sum_add_distrib, ← sum_mul] at B C D; linarith
lemma lump (H : N4.Facts) (x) : Vf 0 x ≤ Vf 1 x := by
  obtain ⟨a, b, c, d⟩ := H.2.2.1
  --> a : vs 1 = vs 0 + 1;  b : vn 0 = 1 + n1;  c : vn 1 = n1 + n2t
  --> d : (∀ j < n2t, 0 ≤ ntop (tl j 0) (tl j 1) ∧ tl j 2 = gl (vs 0 + 0) 2 ∧ tl j 3 = gl (vs 0 + 0) 3) ∧ ntop (gl (vs 0 + 0) 0) (gl (vs 0 + 0) 1) ≤ ∑ j ∈ range n2t, ntop (tl j 0) (tl j 1) ∧ 0 ≤ ∑ j ∈ range n2t, ntop (tl j 0) (tl j 1) * (1 / gl (vs 0 + 0) 1 - 1 / tl j 1)
  simp only [tl, gl_e, fl3, ntop_e] at d; obtain ⟨d, e, f⟩ := d
  --> d : ∀ j < n2t, 0 ≤ (Ve 1 (n1 + j)).top ∧ (Ve 1 (n1 + j)).x = (Ve 0 0).x ∧ (Ve 1 (n1 + j)).z = (Ve 0 0).z
  --> e : (Ve 0 0).top ≤ ∑ j ∈ range n2t, (Ve 1 (n1 + j)).top
  --> f : 0 ≤ ∑ x ∈ range n2t, (Ve 1 (n1 + x)).top * (1 / (Ve 0 0).s - 1 / (Ve 1 (n1 + x)).s)
  have k (m) : Ve 0 (1+m) = Ve 1 m := by simp only [Ve, a, add_assoc]
  simp only [Vf, S3, b, c, sum_range_add, k, sum_range_one]; rw [add_comm]; refine add_le_add le_rfl ?_
  --> ⊢ (Ve 0 0).f x ≤ ∑ x_1 ∈ range n2t, (Ve 1 (n1 + x_1)).f x
  generalize Ve 0 0 = g at *
  --> g : G3;  d : ∀ j < n2t, 0 ≤ (Ve 1 (n1 + j)).top ∧ (Ve 1 (n1 + j)).x = g.x ∧ (Ve 1 (n1 + j)).z = g.z
  --> e : g.top ≤ ∑ j ∈ range n2t, (Ve 1 (n1 + j)).top
  --> f : 0 ≤ ∑ x ∈ range n2t, (Ve 1 (n1 + x)).top * (1 / g.s - 1 / (Ve 1 (n1 + x)).s)
  --> ⊢ g.f x ≤ ∑ x_1 ∈ range n2t, (Ve 1 (n1 + x_1)).f x
  refine le_trans ?_ (sum_le_sum (f := fun j => ((Ve 1 (n1+j)).top + ‖x - pt g.x g.z‖^2 * ((Ve 1 (n1+j)).top * (1/g.s - 1/(Ve 1 (n1+j)).s))) * exp (-g.s⁻¹ * ‖x - pt g.x g.z‖^2)) fun j hj => ?_)
  --> ⊢ g.f x ≤ ∑ i ∈ range n2t, ((Ve 1 (n1 + i)).top + ‖x - pt g.x g.z‖ ^ 2 * ((Ve 1 (n1 + i)).top * (1 / g.s - 1 / (Ve 1 (n1 + i)).s))) * rexp (-g.s⁻¹ * ‖x - pt g.x g.z‖ ^ 2)
  · rw [← sum_mul, sum_add_distrib, ← mul_sum, g.fe]; /-> ⊢ (fun x => g.top * …) x ≤ (∑ x ∈ range n2t, (Ve 1 (n1 + x)).top + ‖x - pt g.x g.z‖ ^ 2 * ∑ i ∈ range n2t, (Ve 1 (n1 + i)).top * (1 / g.s - 1 / (Ve 1 (n1 + i)).s)) * rexp (-g.s⁻¹ * ‖x - pt g.x g.z‖ ^ 2) -/ exact mul_le_mul_of_nonneg_right (le_add_of_le_of_nonneg e (by positivity)) (exp_pos _).le
  --> j : ℕ;  hj : j ∈ range n2t
  --> ⊢ ((Ve 1 (n1 + j)).top + ‖x - pt g.x g.z‖ ^ 2 * ((Ve 1 (n1 + j)).top * (1 / g.s - 1 / (Ve 1 (n1 + j)).s))) * rexp (-g.s⁻¹ * ‖x - pt g.x g.z‖ ^ 2) ≤ (Ve 1 (n1 + j)).f x
  · obtain ⟨p, q, r⟩ := d j (mem_range.1 hj)
    --> p : 0 ≤ (Ve 1 (n1 + j)).top;  q : (Ve 1 (n1 + j)).x = g.x;  r : (Ve 1 (n1 + j)).z = g.z
    simp only [G3.fe, q, r]; generalize Ve 1 _ = h at *; generalize ‖x - _‖^2 = n
    --> h : G3;  p : 0 ≤ h.top;  q : h.x = g.x;  r : h.z = g.z;  n : ℝ
    --> ⊢ (h.top + n * (h.top * (1 / g.s - 1 / h.s))) * rexp (-g.s⁻¹ * n) ≤ h.top * rexp (-h.s⁻¹ * n)
    rw [show -h.s⁻¹*n = n*(1/g.s-1/h.s) + -g.s⁻¹*n by ring, exp_add]; grw [← add_one_le_exp (n*_)]; apply le_of_eq; /-> ⊢ … = h.top * ((n * (1 / g.s - 1 / h.s) + 1) * rexp (-g.s⁻¹ * n)) -/ ring
lemma Zk_p : PS (Sy (S6 (vn 9) Zk)) := .sy (PS.sum _ _ (by fp) fun i => by simpa only [sum_range_one, Zk] using zk_ps 1 (fun _ => Ve 9 i) _ (ppos (zt i))) (by fp)
def mo (s : ℝ) (P : Space) (n : ℕ) := ∫ x, x 1^n * N3 s (x - P)
lemma mo_s {s} (h : 0 < s) (P n) : mo s P (n+1) = P 1 * mo s P n + n*s/2 * mo s P (n-1) := by
  have t : Trial fun x => N3 s (x - P) := by simp only [N3e]; /-> ⊢ Trial fun x => ga (π * s) 0 * rexp (-s⁻¹ * ‖x - P‖ ^ 2) -/ fun_prop (disch := positivity)
  have i (n : ℕ) : Integrable fun x : Space => x 1^n * N3 s (x - P) := (t.rapid.slow_mul (by fp)).integrable
  have b := by_parts (f := fun x : Space => x 1^n) (by fp) t (unit 1)
  --> b : ∫ (x : Space), x.ofLp 1 ^ n * pd (unit 1) (fun x => N3 s (x - P)) x = -∫ (x : Space), pd (unit 1) (fun x => x.ofLp 1 ^ n) x * N3 s (x - P)
  have d (x : Space) : x 1^n * pd (unit 1) (fun x => N3 s (x - P)) x = -2/s * (x 1^(n+1) * N3 s (x - P) - P 1 * (x 1^n * N3 s (x - P))) := by
    simp only [N3e]; rw [pd_const_mul, pd_exp (by crd; fun_prop), pd_const_mul, pd_norm_sq]; /-> ⊢ x.ofLp 1 ^ n * (ga (π * s) 0 * (rexp (-s⁻¹ * ‖x - P‖ ^ 2) * (-s⁻¹ * (2 * (x.ofLp 1 - P.ofLp 1))))) = -2 / s * (x.ofLp 1 ^ (n + 1) * (ga (π * s) 0 * rexp (-s⁻¹ * ‖x - P‖ ^ 2)) - P.ofLp 1 * (x.ofLp 1 ^ n * (ga (π * s) 0 * rexp (-s⁻¹ * ‖x - P‖ ^ 2)))) -/ ring
  have e (x : Space) : pd (unit 1) (fun x : Space => x 1^n) x = n * x 1^(n-1) := by rw [pd_pow (by fp), pd_coord]; /-> ⊢ (↑n * x.ofLp 1 ^ (n - 1) * if 1 = 1 then 1 else 0) = ↑n * x.ofLp 1 ^ (n - 1) -/ simp
  simp only [d, e, mul_assoc, integral_const_mul, integral_sub (i _) ((i _).const_mul _)] at b
  --> b : -2 / s * ((∫ (a : Space), a.ofLp 1 ^ (n + 1) * N3 s (a - P)) - P.ofLp 1 * ∫ (a : Space), a.ofLp 1 ^ n * N3 s (a - P)) = -(↑n * ∫ (a : Space), a.ofLp 1 ^ (n - 1) * N3 s (a - P))
  change -2/s * (mo s P (n+1) - P 1 * mo s P n) = -(n * mo s P (n-1)) at b
  field_simp at b; /-> b : -(2 * (mo s P (n + 1) - P.ofLp 1 * mo s P n)) = -(s * ↑n * mo s P (n - 1)) -/ linarith
lemma mo_0 {s} (h : 0 < s) (P) : mo s P 0 = 1 := by simpa [mo] using N3i h P
def YY (n : ℕ) (f : F6) : F6 := fun p => (p.1 1 * p.2 1)^n * f p
@[fun_prop] lemma YY_t (n) {f} (h : Trial f) : Trial (YY n f) := h.tempered_mul (by fp)
lemma YY_i (g : G6) (n) (hn : n ≤ 2) : ∫ p, YY n g.f p = if n = 0 then g.w else if n = 1 then g.w * (g.c/2) else g.w * (((g.a+g.c)*(g.b+g.c)+2*g.c^2)/4) := by
  gp g; have := g.hd
  --> this✝² : 0 < g.a;  this✝¹ : 0 < g.b;  this✝ : 0 ≤ g.c;  this : 0 < dt g.a g.b g.c
  have s : 0 < dt g.a g.b g.c/(g.b+g.c) := by positivity
  have e : ∫ p, YY n g.f p = ∫ y, y 1^n * g.my.f y * mo (dt g.a g.b g.c/(g.b+g.c)) (pt g.x g.z + (g.c/(g.b+g.c)) • (y - pt g.X g.Z)) n := by
    rw [fub' (YY_t n g.t).integrable]; simp only [mo, ← integral_const_mul, YY, G6.fac]; congr 1; ext; congr 1; ext; /-> x✝¹ x✝ : Space  ⊢ (x✝.ofLp 1 * x✝¹.ofLp 1) ^ n * (g.my.f x✝¹ * N3 (dt g.a g.b g.c / (g.b + g.c)) (x✝ - (pt g.x g.z + (g.c / (g.b + g.c)) • (x✝¹ - pt g.X g.Z)))) = x✝¹.ofLp 1 ^ n * g.my.f x✝¹ * (x✝.ofLp 1 ^ n * N3 (dt g.a g.b g.c / (g.b + g.c)) (x✝ - (pt g.x g.z + (g.c / (g.b + g.c)) • (x✝¹ - pt g.X g.Z)))) -/ ring
  have m (n : ℕ) : Has (fun y : Space => y 1^n * g.my.f y) (g.w * mo (g.b+g.c) (pt g.X g.Z) n) :=
    ⟨Rapid.integrable (by fp), by simp only [G3.f, G6.my, mul_left_comm _ g.w, integral_const_mul, mo]⟩
  have t : 0 < g.b+g.c := by positivity
  rw [e]; interval_cases n
  --> hn : 0 ≤ 2
  --> e : ∫ (p : Space × Space), YY 0 g.f p = ∫ (y : Space), y.ofLp 1 ^ 0 * g.my.f y * mo (dt g.a g.b g.c / (g.b + g.c)) … 0
  --> ⊢ ∫ (y : Space), y.ofLp 1 ^ 0 * g.my.f y * mo (dt g.a g.b g.c / (g.b + g.c)) (pt g.x g.z + (g.c / (g.b + g.c)) • (y - pt g.X g.Z)) 0 = if 0 = 0 then g.w else if 0 = 1 then g.w * (g.c / 2) else …
  · exact ((m 0).cg (fun y => by simp [mo_0 s]) (by simp [mo_0 t])).2
  --> hn : 1 ≤ 2
  --> e : ∫ (p : Space × Space), YY 1 g.f p = ∫ (y : Space), y.ofLp 1 ^ 1 * g.my.f y * mo (dt g.a g.b g.c / (g.b + g.c)) … 1
  --> ⊢ ∫ (y : Space), y.ofLp 1 ^ 1 * g.my.f y * mo (dt g.a g.b g.c / (g.b + g.c)) (pt g.x g.z + (g.c / (g.b + g.c)) • (y - pt g.X g.Z)) 1 = if 1 = 0 then g.w else if 1 = 1 then g.w * (g.c / 2) else …
  · exact (((m 2).mul (g.c/(g.b+g.c))).cg (fun y => by simp [mo_s s, mo_0 s]; ring) (by simp [mo_s t, mo_0 t]; field_simp)).2
  --> hn : 2 ≤ 2
  --> e : ∫ (p : Space × Space), YY 2 g.f p = ∫ (y : Space), y.ofLp 1 ^ 2 * g.my.f y * mo (dt g.a g.b g.c / (g.b + g.c)) … 2
  --> ⊢ ∫ (y : Space), y.ofLp 1 ^ 2 * g.my.f y * mo (dt g.a g.b g.c / (g.b + g.c)) (pt g.x g.z + (g.c / (g.b + g.c)) • (y - pt g.X g.Z)) 2 = if 2 = 0 then g.w else if 2 = 1 then g.w * (g.c / 2) else …
  · exact ((((m 4).mul ((g.c/(g.b+g.c))^2)).add ((m 2).mul (dt g.a g.b g.c/(g.b+g.c)/2))).cg (fun y => by simp [mo_s s, mo_0 s]; ring) (by simp [mo_s t, mo_0 t, dt]; field_simp; ring)).2
lemma YY_0 (f) : YY 0 f = f := by ext; /-> x✝ : Space × Space  ⊢ YY 0 f x✝ = f x✝ -/ simp [YY]
lemma nysv_e {a b} (hn : a+b ≤ 2) (g h : G6) : nysv (a+b) g.w g.a g.b g.c g.x g.z g.X g.Z h.w h.a h.b h.c h.x h.z h.X h.Z = ip (YY a g.f) (Sy (YY b h.f)) := by
  have e (h : G6) : ip (YY (a+b) g.f) h.f = nyov (a+b) g.w g.a g.b g.c g.x g.z g.X g.Z h.w h.a h.b h.c h.x h.z h.X h.Z := by
    refine Eq.trans ?_ ((YY_i (g.mul h) _ hn).trans ?_)
    --> ⊢ ip (YY (a + b) g.f) h.f = ∫ (p : Space × Space), YY (a + b) (g.mul h).f p
    · simp only [ip, YY, G6.mul_f, mul_assoc]
    --> ⊢ (if a + b = 0 then (g.mul h).w else if a + b = 1 then (g.mul h).w * ((g.mul h).c / 2) else (g.mul h).w * ((((g.mul h).a + (g.mul h).c) * ((g.mul h).b + (g.mul h).c) + 2 * (g.mul h).c ^ 2) / 4)) = …
    · num [nyov]; /-> ⊢ … = if a + b = 0 then ov6 g h else if a + b = 1 then ov6 g h * ((g.mul h).c / 2) else ov6 g h * ((((g.mul h).a + (g.mul h).c) * ((g.mul h).b + (g.mul h).c) + 2 * (g.mul h).c ^ 2) / 4) -/ rfl
  rw [show ip (YY a g.f) (Sy (YY b h.f)) = ip (YY (a+b) g.f) (Sy h.f) by unfold ip; congr 1; ext; simp [YY, Sy, Sw, Mi]; ring, ipB.sy (by fp) h.t]
  --> ⊢ … = 4⁻¹ * (ip (YY (a + b) g.f) h.f + ip (YY (a + b) g.f) (Sw h.f) + ip (YY (a + b) g.f) (Mi h.f) + ip (YY (a + b) g.f) (Mi (Sw h.f)))
  simp only [G6.sw_f, G6.mi_f, e, ← div_eq_inv_mul]; rfl
def Pz : F6 := fun x => ∑ l ∈ range Pn, ∑ p ∈ range (vn (17+l)), ∑ q ∈ range (vn (17+l)), YY (Po l % 2) (zk (Ve (17+l) p) (Ve (17+l) q) _ (ppos (Pt l))).f x
lemma Pz_t : Trial Pz := by unfold Pz; /-> ⊢ Trial fun x => ∑ l ∈ range Pn, ∑ p ∈ range (vn (17 + l)), ∑ q ∈ range (vn (17 + l)), YY (Po l % 2) (zk (Ve (17 + l) p) (Ve (17 + l) q) (pos (Pt l)) ⋯).f x -/ fp
lemma Pz_p : PS (Sy Pz) := .sy (PS.sum _ _ (fun _ => Trial.rapid (by fp)) fun l f h =>
  (zk_ps (vn (17+l)) (Ve (17+l)) _ (ppos (Pt l)) (fun x => x 1^(Po l % 2) * f x) (h.smooth_mul (by fp))).trans_eq (by
    --> ⊢ (ip (ts (fun x => x.ofLp 1 ^ (Po l % 2) * f x) fun x => x.ofLp 1 ^ (Po l % 2) * f x) fun p => ∑ i ∈ range (vn (17 + l)), ∑ j ∈ range (vn (17 + l)), (zk (Ve (17 + l) i) (Ve (17 + l) j) (pos (Pt l)) ⋯).f p) = ip (ts f f) fun p => ∑ p_1 ∈ range (vn (17 + l)), ∑ q ∈ range (vn (17 + l)), YY (Po l % 2) (zk (Ve (17 + l) p_1) (Ve (17 + l) q) (pos (Pt l)) ⋯).f p
    unfold ip; congr 1; ext; simp only [YY, ← mul_sum, ts]; ring)) Pz_t
lemma pdist_e (k) : pdist k = nr ip fun p => Ph k p - Sy Pz p := by
  have a (n) (g : G6) : Pg (n%2) k g.w g.a g.b g.c g.x g.z g.X g.Z = ip (YY (n%2) g.f) (Sy Pz) - 2 * ip (YY (n%2) g.f) (Ph k) := by
    unfold Pz; simp (disch := fp) only [Ph_e, Sy_sum, ipB.sum']
    --> ⊢ … = ∑ x ∈ range Pn, ∑ x_1 ∈ range (vn (17 + x)), ∑ i ∈ range (vn (17 + x)), ip (YY (n % 2) g.f) (Sy (YY (Po x % 2) (zk (Ve (17 + x) x_1) (Ve (17 + x) i) (pos (Pt x)) ⋯).f)) - 2 * ∑ i ∈ range (ne k), ip (YY (n % 2) g.f) (Sy (Ec k i).f)
    num [Pg, pz, pzk, fun m => nysv_e (a := n%2) (b := m%2) (by omega), nysv_e (a := n%2) (b := 0) (by omega), YY_0]
  have t := Sy_t Pz_t
  --> t : Trial (Sy Pz)
  rw [nr, ipF.sub2 (Ph_r k) t.rapid, ipB.sysy ipI Pz_t Pz_t, ipF.comm (Ph k) (Sy _), show ip (Sy Pz) (Ph k) = ip Pz (Ph k) from ipB.sysy ipI Pz_t (S6_t _ _)]
  --> ⊢ pdist k = √(ip (Ph k) (Ph k) - 2 * ip Pz (Ph k) + ip Pz (Sy Pz))
  num [pdist, pz, pzk, a, Od_e]; generalize Sy Pz = S at *
  --> S : Space × Space → ℝ
  --> a : ∀ (n : ℕ) (g : G6), … = ip (YY (n % 2) g.f) S - 2 * ip (YY (n % 2) g.f) (Ph k);  t : Trial S
  --> ⊢ √(ip (Ph k) (Ph k) + ∑ x ∈ range Pn, ∑ x_1 ∈ range (vn (17 + x)), ∑ x_2 ∈ range (vn (17 + x)), (ip (YY (Po x % 2) (zk (Ve (17 + x) x_1) (Ve (17 + x) x_2) (pos (Pt x)) ⋯).f) S - 2 * ip (YY (Po x % 2) (zk (Ve (17 + x) x_1) (Ve (17 + x) x_2) (pos (Pt x)) ⋯).f) (Ph k))) = √(ip (Ph k) (Ph k) - 2 * ip Pz (Ph k) + ip Pz S)
  unfold Pz; simp (disch := fp) only [ipB.sum, sum_sub_distrib, ← mul_sum]; congr 1; ring
end MU
end
end

-- Module N5
def N5.Facts : Prop :=
  (((0 : ℝ) ≤ (Numerics.«pL»)) ∧ (((0 : ℝ) ≤ (Numerics.«pth»)) ∧ (((0 : ℝ) < ((1 : ℝ) - (Numerics.«pth»))) ∧ (((0 : ℝ) ≤ (Numerics.«pbe»)) ∧ (((0 : ℝ) < (Numerics.«pal»)) ∧ (((0 : ℝ) ≤ (Numerics.«pka»)) ∧ (((0 : ℝ) < (Numerics.«pks»)) ∧ (((0 : ℝ) ≤ (Numerics.«pga»)) ∧ ((0 : … (the rest restates the numerics in Lean)
section
set_option maxHeartbeats 1000000
noncomputable section
namespace MU
open QM Real Finset Filter Topology
open Numerics
lemma nuc_e : nuclearRepulsion nuclei = nuc := by
  have e (a b : Space) : ‖a - b‖ = √((a 0 - b 0)^2 + (a 1 - b 1)^2 + (a 2 - b 2)^2) := by rw [← sqrt_sq (norm_nonneg _), ns]; /-> ⊢ √((a - b).ofLp 0 ^ 2 + (a - b).ofLp 1 ^ 2 + (a - b).ofLp 2 ^ 2) = … -/ rfl
  simp only [nuclei, nuclearRepulsion, List.map, List.sum_cons, List.sum_nil, e, nuc]
  simp only [Matrix.cons_val]; norm_num; /-> ⊢ 4 / (√6723293 / 1000) + 4 / (√6723293 / 1000) = 8 / (√6723293 / 1000) -/ ring
lemma KK_e {f} (h : Trial f) (s : Sw f = f) (v c) : KK (Vt v) 1 c f f = KK Vn 1 0 f f + ip (rho f) (Vf v) + c * ip f f := by
  have r := rho_r h.rapid
  --> r : Rapid (rho f)
  simp only [KK, pot_rho (Vt_w v) h s, pot_rho Vn_w h s, Vt, add_mul]
  --> ⊢ 1 * kin f f + ((∫ (x : Space), Vf v x * rho f x + Vn x * rho f x) - pot WW f f) + c * ip f f = 1 * kin f f + ((∫ (x : Space), Vn x * rho f x) - pot WW f f) + 0 * ip f f + ip (rho f) (Vf v) + c * ip f f
  rw [integral_add ((Vf_r v).weight.mul_rapid r).integrable (Vn_w.mul_rapid r).integrable, ipF.comm (rho f)]; unfold ip; /-> ⊢ 1 * kin f f + (((∫ (a : Space), Vf v a * rho f a) + ∫ (a : Space), Vn a * rho f a) - pot WW f f) + c * ∫ (x : Space × Space), f x * f x = ((… + 0 * ∫ (x : Space × Space), f x * f x) + ∫ (x : Space), Vf v x * rho f x) + c * ∫ (x : Space × Space), f x * f x -/ ring
variable (K : Kn.Facts) (H1 : N1.Facts) (H2 : N2.Facts) (H3 : N3.Facts) (H4 : N4.Facts) (H5 : N5.Facts)
include K H1 H2 H3 H4 H5
lemma the_gap : ∀ f, Cl f → 0 ≤ HH (Vt 0) (Vf 2) (Vf 3) (Ks 2) (Kc 2) (C1 2) (C2 2) f f := by
  obtain ⟨⟨l0, t0, -, b0, -, -, k0, g0, e0⟩, ⟨c1, c2⟩, d, r, -⟩ := H5
  --> l0 : 0 ≤ pL;  t0 : 0 ≤ pth;  b0 : 0 ≤ pbe;  k0 : 0 < pks;  g0 : 0 ≤ pga;  e0 : 0 < pep
  --> c1 : 0 ≤ Ks 2 - pga - 1 / (2 * pep) - kloss;  c2 : 0 ≤ Kc 2 - pga * pks - pep / 2 - 2 * pk0
  --> d : pdist 2 < 1 / 2
  --> r : 2 * (resid 2 + (C1 2 * (√(Ov 2 2) * jfit 3 6) + C2 2 * (√(Ov 3 3) * jfit 4 7)) / √pks) ≤ pga * √pks
  have p1 : 0 ≤ C1 2 := mul_nonneg t0 l0
  have p2 : 0 ≤ C2 2 := mul_nonneg two_pos.le b0
  refine gap (Vt_w 0) (Vf_r 2) (Vf_r 3) p1 p2 (Sy_t (S6_t _ _)).rapid (Sy_t Pz_t).rapid Zk_p Pz_p (Ph_cl 2) k0.le g0 (pdist_e 2).ge d e0 (fun f h => ?_) (fun f h n => ?_) r
  --> f : Space → ℝ;  h : Test f
  --> ⊢ 0 ≤ (((Ks 2 - pga - 1 / (2 * pep)) * ∫ (x : Space), gradSq f x) + 2 * ∫ (x : Space), Vt 0 x * f x ^ 2) + (Kc 2 - pga * pks - pep / 2) * ip f f + 2 * ip (ts f f) (Sy (S6 (vn 9) Zk))
  · linarith only [crude H4 h, mul_nonneg c2 (ip0 f), mul_nonneg c1 (integral_nonneg (μ := volume) (f := gradSq f) fun _ => sum_nonneg fun _ _ => sq_nonneg _)]
  --> f : Space × Space → ℝ;  h : FR f;  n : ip f f = 1
  --> ⊢ ip f (Sy (S6 (vn 9) Zk)) - (resid 2 + (C1 2 * (√(Ov 2 2) * jfit 3 6) + C2 2 * (√(Ov 3 3) * jfit 4 7)) / √pks) * √(AA pks f) ≤ HH (Vt 0) (Vf 2) (Vf 3) (Ks 2) (Kc 2) (C1 2) (C2 2) f (Ph 2)
  have R := (abs_le.1 (resid_le H1 K H2 (k := 2) (by omega) f h.cl)).1
  --> R : -(resid 2 * √(AA (Kk 2) f)) ≤ KK (Vt 0) (Ks 2) (Kc 2) f (Ph 2) + C1 2 * ip f (ts (Vf 2) (Vf (4 + 2))) + C2 2 * ip f (ts (Vf (A2 2)) (Vf (B2 2))) - ip f (Sy (S6 (nc 2 5) Zk))
  rw [show Kk 2 = pks from rfl, show nc 2 5 = vn 9 from rfl, show A2 2 = 3 from rfl, show B2 2 = 7 from rfl] at R
  --> R : -(resid 2 * √(AA pks f)) ≤ … + C2 2 * ip f (ts (Vf 3) (Vf 7)) - ip f (Sy (S6 (vn 9) Zk))
  have rf := h.test.rapid
  --> rf : Rapid f
  have e (u v e) (H : nr ip (fun x => Ap (Ph 2) (Vf u) x - Vf v x) ≤ e) : ip f (ts (Vf u) (Vf v)) - √(Ov u u) * e * (√(AA pks f)/√pks) ≤ Pu (Vf u) f (Ph 2) := by
    have a := Ap_le rf (Vf_r u); rw [show nr ip f = 1 by simp [nr, n], one_mul] at a
    --> a : nr ip (Ap f (Vf u)) ≤ nr ip (Vf u)
    have b := (abs_le.1 ((ipF.cs (by fp) (by fp)).trans (mul_le_mul a H (nr0 _ _) (nr0 _ _)))).1
    --> b : -(nr ip (Vf u) * e) ≤ ip (Ap f (Vf u)) fun x => Ap (Ph 2) (Vf u) x - Vf v x
    rw [ipF.sub' (by fp) (by fp) (by fp), Ap_ip rf (Vf_r u) (Vf_r v), nr, ← Ov_e] at b
    --> b : -(√(Ov u u) * e) ≤ ip (Ap f (Vf u)) (Ap (Ph 2) (Vf u)) - ip f (ts (Vf u) (Vf v))
    have c : 1 ≤ √(AA pks f)/√pks := (one_le_div (sqrt_pos.2 k0)).2 (sqrt_le_sqrt (by rw [AA, n]; /-> ⊢ pks ≤ kin f f + pks * 1 -/ linarith only [kin0 f]))
    unfold Pu; /-> ⊢ ip f (ts (Vf u) (Vf v)) - √(Ov u u) * e * (√(AA pks f) / √pks) ≤ ip (Ap f (Vf u)) (Ap (Ph 2) (Vf u)) -/ linarith only [b, mul_le_mul_of_nonneg_left c (mul_nonneg (sqrt_nonneg (Ov u u)) ((nr0 _ _).trans H))]
  unfold HH
  --> ⊢ … ≤ KK (Vt 0) (Ks 2) (Kc 2) f (Ph 2) + C1 2 * Pu (Vf 2) f (Ph 2) + C2 2 * Pu (Vf 3) f (Ph 2)
  linear_combination R + C1 2 * e 2 6 _ (jfit_le H1 H3 3 6 (by omega) (by omega) (by omega)) + C2 2 * e 3 7 _ (jfit_le H1 H3 4 7 (by omega) (by omega) (by omega))
lemma the_lower : ∀ e ∈ ES, Elow ≤ e := by
  have G := the_gap K H1 H2 H3 H4 H5
  --> G : ∀ (f : Space × Space → ℝ), Cl f → 0 ≤ HH (Vt 0) (Vf 2) (Vf 3) (Ks 2) (Kc 2) (C1 2) (C2 2) f f
  obtain ⟨⟨l0, t0, t1, p0, a0, k0, -⟩, -, -, -, ⟨s1, s2⟩, -, q, -⟩ := H5
  --> l0 : 0 ≤ pL;  t0 : 0 ≤ pth;  t1 : 0 < 1 - pth;  p0 : 0 ≤ pbe;  a0 : 0 < pal;  k0 : 0 ≤ pka
  --> s1 : Ov 3 3 ≤ 1;  s2 : 0 < Ot 1 3 3;  q : 0 < b2
  refine lowerS (Vf_r 2) fun f h n u => ?_
  --> f : Space × Space → ℝ;  h : FR f;  n : ip f f = 2;  u : Pu (Vf 2) f f ≤ ip f (ts (Vf 2) (Vf 2))
  --> ⊢ Elow ≤ En f
  have z (f : F6) : ip f (Sy (S6 0 Zk)) = 0 := by simp [ip, Sy, S6, Sw, Mi]
  have R (k) (hk : k < 2) (f) (h : Cl f) := (congrArg abs (by rw [show nc k 5 = 0 by interval_cases k <;> rfl, z, sub_zero])).ge.trans (resid_le H1 K H2 (k := k) (by omega) f h)
  --> R : ∀ k < 2, ∀ (f : Space × Space → ℝ), Cl f → |KK (Vt 0) (Ks k) (Kc k) f (Ph k) + C1 k * ip f (ts (Vf 2) (Vf (4 + k))) + C2 k * ip f (ts (Vf (A2 k)) (Vf (B2 k)))| ≤ resid k * √(AA (Kk k) f)
  have T := temple (c := pms) (C := CC) (a0 := b0) (a1 := b1) (a2 := b2) (ρ0 := Numerics.r0) (ρ1 := Numerics.r1) (ε0 := e0) (ε1 := e1) (b := C2 1) (Vt_w 0) (Vf_r 2) (Vf_r 3) (Vf_r 4) (Vf_r 5) (Ph_cl 0) (Ph_cl 1) l0 t1 (by rw [CC]; field_simp; simp) (div_nonneg t0 t1.le) a0 k0 p0
    (Ov_e 3 3 ▸ s1) (Ot_e 1 3 3 ▸ s2.ne') h.cl G (R 0 (by omega)) (R 1 (by omega))
    (jfit_le H1 H3 1 4 (by omega) (by omega) (by omega)) (jfit_le H1 H3 2 5 (by omega) (by omega) (by omega))
    (by simp only [b0, Kd_e H1 (v := 0) (by omega), Ot_e, Ov_e]) (by simp only [b1, Ko_e H1 (v := 0) (by omega), Ot_e, Ov_e]) (by simp only [b2, Kd_e H1 (v := 0) (by omega), Ot_e, Ov_e]) q
  --> T : b0 - b1 ^ 2 / b2 ≤ KK (Vt 0) 1 pms f f + pL * (Pu (Vf 2) f f - ip f (ts (Vf 2) (Vf 2)))
  rw [KK_e h.test.trial h.Sw, n] at T
  --> T : b0 - b1 ^ 2 / b2 ≤ KK Vn 1 0 f f + ip (rho f) (Vf 0) + pms * 2 + …
  have r := rho_r h.test.rapid
  --> r : Rapid (rho f)
  have c := coF.pos _ (r.sub (Ch_r 1)); rw [coF.sub2 r (Ch_r 1), co_Ch r, ← Dv_e] at c
  --> c : 0 ≤ co (rho f) (rho f) - 2 * ip (rho f) (Vf 1) + Dv 1
  have l : ip (rho f) (Vf 0) ≤ ip (rho f) (Vf 1) := integral_mono (r.mul_slow (Vf_r 0).slow).integrable (r.mul_slow (Vf_r 1).slow).integrable fun x =>
    mul_le_mul_of_nonneg_left (lump H4 x) (mul_nonneg two_pos.le (integral_nonneg fun _ => mul_self_nonneg _))
  rw [En, nuc_e, Elow, DV]; /-> ⊢ b0 - b1 ^ 2 / b2 - 2 * pms - Dv 1 / 2 + nuc ≤ KK Vn 1 0 f f + co (rho f) (rho f) / 2 + nuc -/ linarith only [T, c, l, mul_le_mul_of_nonneg_left u l0]
lemma the_upper {U} (hU : Eup < U) : ∃ e ∈ ES, e < U := by
  obtain ⟨z, d, m, R, a, ab, s⟩ := H5.2.2.2.2.2.1
  --> z : 0 < ONE;  d : 0 < Ov 8 8 * Ov 3 3 - Ov 8 3 ^ 2;  m : 0.99 ≤ pm
  --> R : ONE - 2 * Puu - 2 * Pss + Ov 8 8 ^ 2 + 2 * Ov 8 3 ^ 2 + Ov 3 3 ^ 2 ≤ 0.1;  a : 0 < qa
  --> ab : (pm * |Ov 8 3| + |Ot 3 8 3|) ^ 2 ≤ qa * qb;  s : √sca * pm < 1
  have O : ip (Ph 3) (Ph 3) = ONE := (Od_e 3).symm
  simp only [← O, Puu, Pss, Ot_e, Ov_e] at d R ab
  --> d : 0 < ip (Vf 8) (Vf 8) * ip (Vf 3) (Vf 3) - ip (Vf 8) (Vf 3) ^ 2
  --> R : ip (Ph 3) (Ph 3) - 2 * ip (Ph 3) (ts (Vf 8) (Vf 8)) - 2 * ip (Ph 3) (ts (Vf 3) (Vf 3)) + ip (Vf 8) (Vf 8) ^ 2 + 2 * ip (Vf 8) (Vf 3) ^ 2 + ip (Vf 3) (Vf 3) ^ 2 ≤ 0.1
  --> ab : (pm * |ip (Vf 8) (Vf 3)| + |ip (Ph 3) (ts (Vf 8) (Vf 3))|) ^ 2 ≤ qa * qb
  refine upperS (Ph_cl 3) (O ▸ z) (opb (e1 := eu) (e2 := es) (Ph_cl 3) (Vf_r 8) (Vf_r 3) d (jfit_le H1 H3 5 8 (by omega) (by omega) (by omega)) (jfit_le H1 H3 6 3 (by omega) (by omega) (by omega)) m R
    (by simp only [qa, Puu, Ot_e, Ov_e]) (by simp only [qb, Pss, Ot_e, Ov_e]) a ab) (O ▸ s) (lt_of_le_of_lt ?_ hU)
  --> ⊢ (En fun p => √(2 / ip (Ph 3) (Ph 3)) * Ph 3 p) ≤ Eup
  have p : 0 ≤ sca := div_nonneg two_pos.le z.le
  have e : _ ≤ erho^2 := (sqrt_le_iff.1 (rho_le H1 H3 p)).2
  --> e : (co (fun x => sca * rho (Ph 3) x - Ch 1 x) fun x => sca * rho (Ph 3) x - Ch 1 x) ≤ erho ^ 2
  rw [coF.sub2 (by fp) (by fp), coF.mul, coF.mul, coF.mul', co_Ch (by fp), ← Dv_e] at e
  --> e : sca * (sca * co (rho (Ph 3)) (rho (Ph 3))) - 2 * (sca * ip (rho (Ph 3)) (Vf 1)) + Dv 1 ≤ erho ^ 2
  rw [O, ← sca, En_mul, sq_sqrt p, nuc_e, Eup, Kd_e H1 (by omega), KK_e (Ph_t 3) (SwSy _), DV]; /-> ⊢ sca * KK Vn 1 0 (Ph 3) (Ph 3) + sca ^ 2 * co (rho (Ph 3)) (rho (Ph 3)) / 2 + nuc ≤ sca * (KK Vn 1 0 (Ph 3) (Ph 3) + ip (rho (Ph 3)) (Vf 1) + 0 * ip (Ph 3) (Ph 3)) - Dv 1 / 2 + erho ^ 2 / 2 + nuc -/ linarith only [e]
end MU
end
end

-- Module Main
def Main.Facts : Prop :=
  (((-(14.9799280493 : ℝ)) ≤ Numerics.«Elow») ∧ (Numerics.«Eup» < (-(14.9799256199 : ℝ)))) ∧
  True
theorem Facts.N1 (h : _root_.Facts) : N1.Facts :=
  ⟨h.1, trivial⟩
theorem Facts.Kn (h : _root_.Facts) : Kn.Facts :=
  ⟨h.2.1, h.2.2.1, h.2.2.2.1, h.2.2.2.2.1, trivial⟩
theorem Facts.N2 (h : _root_.Facts) : N2.Facts :=
  ⟨h.2.2.2.2.2.1, h.2.2.2.2.2.2.1, h.2.2.2.2.2.2.2.1, trivial⟩
theorem Facts.N3 (h : _root_.Facts) : N3.Facts :=
  ⟨h.2.2.2.2.2.2.2.2.1, h.2.2.2.2.2.2.2.2.2.1, trivial⟩
theorem Facts.N4 (h : _root_.Facts) : N4.Facts :=
  ⟨h.2.2.2.2.2.2.2.2.2.2.1, h.2.2.2.2.2.2.2.2.2.2.2.1, h.2.2.2.2.2.2.2.2.2.2.2.2.1, trivial⟩
theorem Facts.N5 (h : _root_.Facts) : N5.Facts := …  -- left out, as it's much like another proof
theorem Facts.Main (h : _root_.Facts) : Main.Facts :=
  ⟨h.2.2.2.2.2.2.2.2.2.2.2.2.2.2.2.2.2.2.2.2.1, trivial⟩
section
theorem main : Facts → Claim (-14.9799280493) ∧ ¬Claim (-14.9799256199) :=
  fun h => MU.finish (fun e he => le_trans h.Main.1.1 (MU.the_lower h.Kn h.N1 h.N2 h.N3 h.N4 h.N5 e he))
    (MU.the_upper h.Kn h.N1 h.N2 h.N3 h.N4 h.N5 h.Main.1.2)
end
```
